# The pair correlation at contact in the jellium model of aluminium: bounds proved in Lean

## Problem

I want rigorous lower and upper bounds on the pair correlation function at zero distance, g(0), in the ground state of the jellium model of aluminium. It is averaged over spins, and would be 1/2 for unpolarised electrons that didn't interact. There is one electron for each cube of side 3.337 bohr, so the Wigner–Seitz radius is 2.07 bohr. The electrons are nonrelativistic, have spin 1/2 and repel as 1/r, and a rigid, uniform positive background makes the system neutral. The n³ electrons move in all of space, and the background fills n × n × n cells, in the limit of large n. Take the smallest value among the states whose energy per electron tends to the lowest possible. A density at a point means the density in a small sphere, whose radius tends to 0 after those limits.

## Result

The exact value is between 0 and 0.4226547.

## The claim in Lean 4

```lean
import Mathlib

open MeasureTheory

abbrev Space := EuclideanSpace ℝ (Fin 3)

/-- `ψ` is a normalised state of `N` electrons, of which the first `up` have spin up. -/
def IsState (N up : ℕ) (ψ : (Fin N → Space) → ℝ) : Prop :=
  ContDiff ℝ (⊤ : ℕ∞) ψ ∧ HasCompactSupport ψ ∧
    (∀ i j : Fin N, i ≠ j → (i.val < up ↔ j.val < up) → ∀ x, ψ (x ∘ Equiv.swap i j) = -ψ x) ∧
    ∫ x, ψ x ^ 2 = 1

noncomputable def kinetic {N : ℕ} (ψ : (Fin N → Space) → ℝ) : ℝ :=
  1 / 2 * ∫ x, ∑ i, ∑ k, fderiv ℝ ψ x (Pi.single i (EuclideanSpace.single k 1)) ^ 2

/-- The mean energy of `ψ`, if particles at `x` have the potential energy `V x`. -/
noncomputable def energy {N : ℕ} (V ψ : (Fin N → Space) → ℝ) : ℝ :=
  kinetic ψ + ∫ x, V x * ψ x ^ 2

/-- The edges of a cell, which has one electron and a unit of uniform positive charge. -/
noncomputable def edge : Fin 3 → Space :=
  ![!₂[3.337, 0, 0], !₂[0, 3.337, 0], !₂[0, 0, 3.337]]

/-- The electric potential at `r` of the positive charge in `n` cells along each edge. -/
noncomputable def background (n : ℕ) (r : Space) : ℝ :=
  ∫ t in Set.Icc (0 : Fin 3 → ℝ) (fun _ => n), 1 / ‖r - ∑ k, t k • edge k‖

/-- The Coulomb energy of electrons at `x` and of that positive charge. -/
noncomputable def coulomb {N : ℕ} (n : ℕ) (x : Fin N → Space) : ℝ :=
  (∑ i, ∑ j ∈ Finset.Iio i, 1 / ‖x i - x j‖) - (∑ i, background n (x i)) +
    (∫ t in Set.Icc (0 : Fin 3 → ℝ) (fun _ => n), background n (∑ k, t k • edge k)) / 2

/-- The mean number of pairs that are less than `r` apart, divided by the volume of a ball of that
radius. As `r` tends to 0, it tends to the mean of δ(xᵢ - xⱼ), summed over the pairs. -/
noncomputable def contact {N : ℕ} (ψ : (Fin N → Space) → ℝ) (r : ℝ) : ℝ :=
  (∑ i, ∑ j ∈ Finset.Iio i, ∫ x in {x | ‖x i - x j‖ < r}, ψ x ^ 2) / (4 / 3 * Real.pi * r ^ 3)

/-- For every small enough radius, at every large enough size,
the pair correlation at contact is at least `bound`
in every state whose energy per particle is close enough to the lowest. -/
def Claim (bound : ℝ) : Prop :=
  ∀ᶠ r : ℝ in nhdsWithin 0 (Set.Ioi 0),
  ∃ ε : ℝ, 0 < ε ∧ ∀ᶠ n : ℕ in Filter.atTop, ∀ ψ, IsState (n ^ 3) (n ^ 3 / 2) ψ →
    (∀ φ, IsState (n ^ 3) (n ^ 3 / 2) φ →
      energy (coulomb n) ψ ≤ energy (coulomb n) φ + ε * n ^ 3) →
    n ^ 3 * bound ≤ 2 * 3.337 ^ 3 * contact ψ r
```

No numerical facts are assumed, so `Facts` below is just `True`.

## Proof

Comments that start with `-->` or `/->` are Lean's own output: what is new in the first goal and its hypotheses before the next tactic, apart from very long entries. In them, … is a subterm that hasn't changed since that goal or hypothesis was last shown.

```lean
/-! Bounds on g(0) for jellium.
1. `shift`: translating the two spin species oppositely bounds a weighted mean of g↑↓ on a ball.
2. `Cert.insertion`, `Cert.two`: two static charges can be replaced by electrons at a cost of at most U.
3. `Cert.pair`, `Dual.ctl`: so √g↑↓ is a subsolution of -Δ + 1/r - U, and that mean controls g↑↓(0).
4. `same_ctl`: with Hardy's inequality for odd functions, equal spins contribute nothing.
5. `Dat.OK`: the polynomial inequalities needed, checked by the kernel. -/
set_option autoImplicit false
open MeasureTheory Filter Topology Set Real
noncomputable section
namespace J
/-! Calculus of locally Lipschitz functions. -/
section LLsec
variable {E F G : Type} [NormedAddCommGroup E] [NormedAddCommGroup F] [NormedAddCommGroup G]
@[fun_prop] def LL (f : E → F) : Prop := LocallyLipschitz f
@[fun_prop] lemma LL.id : LL (fun x : E => x) := LocallyLipschitz.id
@[fun_prop] lemma LL.const (c : F) : LL (fun _ : E => c) := LocallyLipschitz.const c
@[fun_prop] lemma LL.comp {f : F → G} {g : E → F} (hf : LL f) (hg : LL g) : LL (fun x => f (g x)) := LocallyLipschitz.comp hf hg
@[fun_prop] lemma LL.cont {f : E → F} (hf : LL f) : Continuous f := LocallyLipschitz.continuous hf
@[fun_prop] lemma LL.add {f g : E → F} (hf : LL f) (hg : LL g) : LL (fun x => f x + g x) := LocallyLipschitz.add hf hg
@[fun_prop] lemma LL.sub {f g : E → F} (hf : LL f) (hg : LL g) : LL (fun x => f x - g x) := LocallyLipschitz.sub hf hg
@[fun_prop] lemma LL.neg {f : E → F} (hf : LL f) : LL (fun x => - f x) := LocallyLipschitz.neg hf
@[fun_prop] lemma LL.norm {f : E → F} (hf : LL f) : LL (fun x => ‖f x‖) := lipschitzWith_one_norm.locallyLipschitz.comp hf
variable {f g : E → ℝ}
@[fun_prop] lemma LL.min (hf : LL f) (hg : LL g) : LL (fun x => min (f x) (g x)) := LocallyLipschitz.min hf hg
@[fun_prop] lemma LL.max (hf : LL f) (hg : LL g) : LL (fun x => max (f x) (g x)) := LocallyLipschitz.max hf hg
@[fun_prop] lemma LL.mul (hf : LL f) (hg : LL g) : LL (fun x => f x * g x) :=
  (contDiff_mul (𝕜 := ℝ) (𝔸 := ℝ) (n := 1)).locallyLipschitz.comp (LocallyLipschitz.prodMk hf hg)
@[fun_prop] lemma LL.pow (n : ℕ) (hf : LL f) : LL (fun x => f x ^ n) :=
  ((contDiff_id (𝕜 := ℝ) (E := ℝ) (n := 1)).pow n).locallyLipschitz.comp hf
lemma LL.compAt {h : ℝ → ℝ} (hf : LL f) (hh : ∀ x, ContDiffAt ℝ 1 h (f x)) : LL (fun x => h (f x)) := by
  intro x
  --> x : E  ⊢ ∃ K, ∃ t ∈ 𝓝 x, LipschitzOnWith K (fun x => h (f x)) t
  obtain ⟨K, t, ht, h1⟩ := hf x
  --> K : NNReal;  t : Set E;  ht : t ∈ 𝓝 x;  h1 : LipschitzOnWith K f t
  obtain ⟨K', u, hu, h2⟩ := (hh x).exists_lipschitzOnWith
  --> K' : NNReal;  u : Set ℝ;  hu : u ∈ 𝓝 (f x);  h2 : LipschitzOnWith K' h u
  exact ⟨K' * K, t ∩ f ⁻¹' u, inter_mem ht (hf.cont.continuousAt hu), h2.comp (h1.mono inter_subset_left) (fun _ h => h.2)⟩
@[fun_prop] lemma LL.div (hf : LL f) (hg : LL g) (h : ∀ x, g x ≠ 0) : LL (fun x => f x / g x) :=
  hf.mul (hg.compAt fun x => contDiffAt_inv ℝ (h x))
@[fun_prop] lemma LL.div_const (c : ℝ) (hf : LL f) : LL (fun x => f x / c) := hf.mul (LL.const _)
@[fun_prop] lemma LL.sum {ι : Type} (s : Finset ι) {f : ι → E → ℝ} (h : ∀ i, LL (f i)) : LL (fun x => ∑ i ∈ s, f i x) := …  -- left out, as it's much like another proof
@[fun_prop] lemma LL.apply {ι : Type} [Fintype ι] (i : ι) : LL (fun x : ι → E => x i) := (LipschitzWith.eval i).locallyLipschitz
lemma LL.of [NormedSpace ℝ E] [NormedSpace ℝ F] {f : E → F} (h : ContDiff ℝ 1 f) : LL f := h.locallyLipschitz
@[fun_prop] lemma LL.clm [NormedSpace ℝ E] [NormedSpace ℝ F] (L : E →L[ℝ] F) : LL (fun x => L x) := L.lipschitz.locallyLipschitz
end LLsec

section HDsec
variable {E : Type} [NormedAddCommGroup E] [NormedSpace ℝ E] {f g : E → ℝ} {a b : ℝ} {x v : E}
def D (f : E → ℝ) (v x : E) : ℝ := lineDeriv ℝ f x v
def HD (f : E → ℝ) (a : ℝ) (v x : E) : Prop := HasDerivAt (fun t : ℝ => f (x + t • v)) a 0
lemma HD.eq (h : HD f a v x) : D f v x = a := HasDerivAt.deriv h
lemma HD.to (h : HD f a v x) (e : a = b) : HD f b v x := e ▸ h
lemma HD.const (c : ℝ) : HD (fun _ => c) 0 v x := hasDerivAt_const _ _
lemma HD.add (h : HD f a v x) (k : HD g b v x) : HD (fun x => f x + g x) (a + b) v x := HasDerivAt.add h k
lemma HD.sub (h : HD f a v x) (k : HD g b v x) : HD (fun x => f x - g x) (a - b) v x := HasDerivAt.sub h k
lemma HD.mul (h : HD f a v x) (k : HD g b v x) : HD (fun x => f x * g x) (a * g x + f x * b) v x := by
  simpa [HD] using HasDerivAt.fun_mul h k
lemma HD.cmul (h : HD f a v x) (c : ℝ) : HD (fun x => c * f x) (c * a) v x := HasDerivAt.const_mul c h
lemma HD.comp {p : ℝ → ℝ} (h : HD f a v x) (k : HasDerivAt p b (f x)) : HD (fun x => p (f x)) (b * a) v x :=
  HasDerivAt.comp_of_eq 0 k h (by simp)
lemma hd_norm {f : E → Space} {w : Space} (h : ∀ t : ℝ, f (x + t • v) = f x + t • w) (h0 : 0 < ‖f x‖) :
    HD (fun x => ‖f x‖) (inner ℝ (f x) w / ‖f x‖) v x := by
  have := ((((hasDerivAt_id (0:ℝ)).smul_const w).const_add (f x)).norm_sq).sqrt (by simpa using h0)
  --> this : HasDerivAt (fun y => √(‖f x + id y • w‖ ^ 2)) (2 * inner ℝ (f x + id 0 • w) (1 • w) / (2 * √(‖f x + id 0 • w‖ ^ 2))) 0
  simpa [HD, h, mul_div_mul_left] using this
lemma D_max (h : ∀ t : ℝ, f (x + t • v) ≤ f x) : D f v x = 0 :=
  IsLocalMax.deriv_eq_zero (Eventually.of_forall (by simpa using h))
lemma D_zero (h : f =ᶠ[𝓝 x] 0) : D f v x = 0 := by
  rw [D, h.lineDeriv_eq]; /-> ⊢ lineDeriv ℝ 0 x v = 0 -/ simp [lineDeriv]
lemma HD.disj (h : HD f a v x) (k : HD g b v x) (hf : Continuous f) (hg : Continuous g) (z : ∀ x, f x * g x = 0) : a * b = 0 := by
  by_cases h1 : f x = 0
  swap
  --> h1 : ¬f x = 0
  · rw [← k.eq, D_zero, mul_zero]
    --> ⊢ g =ᶠ[𝓝 x] 0
    filter_upwards [hf.continuousAt.eventually_ne h1] with y hy; /-> y : E;  hy : f y ≠ 0  ⊢ g y = 0 y -/ simpa [hy] using z y
  --> h1 : f x = 0
  by_cases h2 : g x = 0
  swap
  --> h2 : ¬g x = 0
  · rw [← h.eq, D_zero, zero_mul]
    --> ⊢ f =ᶠ[𝓝 x] 0
    filter_upwards [hg.continuousAt.eventually_ne h2] with y hy; /-> y : E;  hy : g y ≠ 0  ⊢ f y = 0 y -/ simpa [hy] using z y
  --> h2 : g x = 0
  refine tendsto_nhds_unique ((HasDerivAt.tendsto_slope_zero h).mul (HasDerivAt.tendsto_slope_zero k)) (tendsto_const_nhds.congr fun t => ?_)
  --> t : ℝ
  --> ⊢ 0 = t⁻¹ • (f (x + (0 + t) • v) - f (x + 0 • v)) * t⁻¹ • (g (x + (0 + t) • v) - g (x + 0 • v))
  rcases mul_eq_zero.1 (z (x + t • v)) with e | e <;> simp [h1, h2, e]
def Test (f : E → ℝ) : Prop := LL f ∧ HasCompactSupport f
lemma Test.mul (hf : Test f) (hg : LL g) : Test (fun x => g x * f x) := ⟨hg.mul hf.1, hf.2.mul_left⟩
lemma Test.cmul (hf : Test f) (c : ℝ) : Test (fun x => c * f x) := hf.mul (LL.const c)
lemma Test.add (hf : Test f) (hg : Test g) : Test (fun x => f x + g x) := ⟨hf.1.add hg.1, hf.2.add hg.2⟩
lemma Test.sub (hf : Test f) (hg : Test g) : Test (fun x => f x - g x) := ⟨hf.1.sub hg.1, hf.2.sub hg.2⟩
lemma Test.zero : Test (fun _ : E => 0) := ⟨LL.const _, HasCompactSupport.zero⟩
lemma Test.sum {ι : Type} (s : Finset ι) {f : ι → E → ℝ} (h : ∀ i, Test (f i)) : Test (fun x => ∑ i ∈ s, f i x) := …  -- left out, as it's much like another proof
lemma Test.inv (hf : Test f) (R : E →L[ℝ] E) (h : Function.Involutive R) : Test (fun x => f (R x)) :=
  ⟨hf.1.comp (LL.clm R), hf.2.comp_homeomorph ⟨h.toPerm, R.continuous, R.continuous⟩⟩
variable [FiniteDimensional ℝ E]
lemma LL.ball (hf : LL f) (R : ℝ) : ∃ K, LipschitzOnWith K f (Metric.closedBall 0 R) :=
  (LocallyLipschitz.locallyLipschitzOn hf).exists_lipschitzOnWith_of_compact (isCompact_closedBall _ _)
lemma Test.lip (hf : Test f) : ∃ K, LipschitzWith K f := by
  obtain ⟨R, -, hR⟩ := hf.2.exists_pos_le_norm
  --> R : ℝ;  hR : ∀ (x : E), R ≤ ‖x‖ → f x = 0
  obtain ⟨K, hK⟩ := hf.1.ball (R + 1)
  --> K : NNReal;  hK : LipschitzOnWith K f (Metric.closedBall 0 (R + 1))
  obtain ⟨C, hC⟩ := hf.1.cont.bounded_above_of_compact_support hf.2
  --> C : ℝ;  hC : ∀ (x : E), ‖f x‖ ≤ C
  have C0 := (norm_nonneg _).trans (hC 0)
  --> C0 : 0 ≤ C
  refine ⟨_, LipschitzWith.of_dist_le' (K := K + 2 * C) fun x y => ?_⟩
  --> x y : E  ⊢ dist (f x) (f y) ≤ (↑K + 2 * C) * dist x y
  have d0 := dist_nonneg (x := x) (y := y)
  --> d0 : 0 ≤ dist x y
  by_cases h : 1 ≤ dist x y
  --> h : 1 ≤ dist x y
  · nlinarith [dist_le_norm_add_norm (f x) (f y), hC x, hC y, K.coe_nonneg]
  --> h : ¬1 ≤ dist x y
  have := abs_le.1 (abs_norm_sub_norm_le x y)
  --> this : -‖x - y‖ ≤ ‖x‖ - ‖y‖ ∧ ‖x‖ - ‖y‖ ≤ ‖x - y‖
  rw [← dist_eq_norm] at this
  --> this : -dist x y ≤ ‖x‖ - ‖y‖ ∧ ‖x‖ - ‖y‖ ≤ dist x y
  by_cases h2 : ‖x‖ ≤ R + 1 ∧ ‖y‖ ≤ R + 1
  --> h2 : ‖x‖ ≤ R + 1 ∧ ‖y‖ ≤ R + 1
  · nlinarith [hK.dist_le_mul x (by simp [h2]) y (by simp [h2])]
  --> h2 : ¬(‖x‖ ≤ R + 1 ∧ ‖y‖ ≤ R + 1)
  rw [hR x (by grind), hR y (by grind), dist_self]; /-> ⊢ 0 ≤ (↑K + 2 * C) * dist x y -/ positivity
end HDsec

section Meas
variable {E : Type} [NormedAddCommGroup E] [MeasureSpace E]
@[fun_prop] def LB (f : E → ℝ) : Prop := Measurable f ∧ ∀ R, ∃ C, ∀ x, ‖x‖ ≤ R → ‖f x‖ ≤ C
@[fun_prop] def LI (f : E → ℝ) : Prop := LocallyIntegrable f
variable [NormedSpace ℝ E] [FiniteDimensional ℝ E] [BorelSpace E] [(volume : Measure E).IsAddHaarMeasure] {f g h V W : E → ℝ}
lemma LL.ae (hf : LL f) : ∀ᵐ x, ∀ v, HD f (D f v x) v x := by
  have := fun n : ℕ => (hf.ball n).choose_spec.ae_differentiableWithinAt_of_mem (μ := volume)
  --> this : ∀ (n : ℕ), ∀ᵐ (x : E), x ∈ Metric.closedBall 0 ↑n → DifferentiableWithinAt ℝ f (Metric.closedBall 0 ↑n) x
  filter_upwards [ae_all_iff.2 this] with x hx v
  --> x : E
  --> hx : ∀ (i : ℕ), x ∈ Metric.closedBall 0 ↑i → DifferentiableWithinAt ℝ f (Metric.closedBall 0 ↑i) x
  --> v : E
  obtain ⟨n, hn⟩ := exists_nat_gt ‖x‖
  --> n : ℕ;  hn : ‖x‖ < ↑n
  exact ((hx n (by simpa using hn.le)).differentiableAt (Metric.closedBall_mem_nhds_of_mem (by simpa))).lineDifferentiableAt.hasLineDerivAt
lemma LB.cont (hf : Continuous f) : LB f := ⟨hf.measurable, fun R => by
  --> ⊢ ∃ C, ∀ (x : E), ‖x‖ ≤ R → ‖f x‖ ≤ C
  simpa using (isCompact_closedBall (0:E) R).exists_bound_of_continuousOn hf.continuousOn⟩
@[fun_prop] lemma LL.lb (hf : LL f) : LB f := LB.cont hf.cont
@[fun_prop] lemma LB.const (c : ℝ) : LB (fun _ : E => c) := (LL.const c).lb
@[fun_prop] lemma LB.add (hf : LB f) (hg : LB g) : LB (fun x => f x + g x) := ⟨hf.1.add hg.1, fun R =>
  let ⟨_, a⟩ := hf.2 R; let ⟨_, b⟩ := hg.2 R; ⟨_, fun x h => norm_add_le_of_le (a x h) (b x h)⟩⟩
@[fun_prop] lemma LB.sub (hf : LB f) (hg : LB g) : LB (fun x => f x - g x) := ⟨hf.1.sub hg.1, fun R =>
  let ⟨_, a⟩ := hf.2 R; let ⟨_, b⟩ := hg.2 R; ⟨_, fun x h => norm_sub_le_of_le (a x h) (b x h)⟩⟩
@[fun_prop] lemma LB.mul (hf : LB f) (hg : LB g) : LB (fun x => f x * g x) := …  -- left out, as it's much like another proof
@[fun_prop] lemma LB.div_const (c : ℝ) (hf : LB f) : LB (fun x => f x / c) := hf.mul (LB.const _)
@[fun_prop] lemma LB.pow (n : ℕ) (hf : LB f) : LB (fun x => f x ^ n) := by
  induction n with
  | zero => simpa using LB.const 1
  | succ n ih => exact ih.mul hf
@[fun_prop] lemma LB.sum {ι : Type} (s : Finset ι) {f : ι → E → ℝ} (h : ∀ i, LB (f i)) : LB (fun x => ∑ i ∈ s, f i x) := …  -- left out, as it's much like another proof
@[fun_prop] lemma LB.d (hf : LL f) (v : E) : LB (fun x => D f v x) := ⟨measurable_lineDeriv hf.cont, fun R =>
  let ⟨_, a⟩ := hf.ball (R + 1)
  ⟨_, fun x h => norm_lineDeriv_le_of_lipschitzOn ℝ (Metric.closedBall_mem_nhds_of_mem (by simp; linarith)) a⟩⟩
lemma LB.comp {p : ℝ → ℝ} (hp : LB p) (hf : LB f) : LB (fun x => p (f x)) := ⟨hp.1.comp hf.1, fun R =>
  let ⟨C, a⟩ := hf.2 R; let ⟨_, b⟩ := hp.2 C; ⟨_, fun x h => b _ (a x h)⟩⟩
lemma LB.ind (hf : LB f) (c : ℝ) : LB (fun x => if f x < c then 1 else 0) :=
  ⟨Measurable.ite (measurableSet_lt hf.1 measurable_const) measurable_const measurable_const, fun _ => ⟨1, fun x _ => by dsimp only; /-> ⊢ ‖if f x < c then 1 else 0‖ ≤ 1 -/ split_ifs <;> simp⟩⟩
@[fun_prop] lemma LI.const (c : ℝ) : LI (fun _ : E => c) := locallyIntegrable_const c
@[fun_prop] lemma LI.add (hf : LI f) (hg : LI g) : LI (fun x => f x + g x) := LocallyIntegrable.add hf hg
@[fun_prop] lemma LI.sub (hf : LI f) (hg : LI g) : LI (fun x => f x - g x) := LocallyIntegrable.sub hf hg
@[fun_prop] lemma LI.neg (hf : LI f) : LI (fun x => - f x) := LocallyIntegrable.neg hf
@[fun_prop] lemma LI.mul (hf : LI f) (hg : LB g) : LI (fun x => f x * g x) := by
  refine locallyIntegrable_iff.2 fun K hK => ?_
  --> K : Set E;  hK : IsCompact K  ⊢ IntegrableOn (fun x => f x * g x) K volume
  obtain ⟨R, hR⟩ := hK.isBounded.exists_norm_le
  --> R : ℝ;  hR : ∀ x ∈ K, ‖x‖ ≤ R
  obtain ⟨C, hC⟩ := hg.2 R
  --> C : ℝ;  hC : ∀ (x : E), ‖x‖ ≤ R → ‖g x‖ ≤ C
  exact Integrable.mul_bdd (LocallyIntegrable.integrableOn_isCompact hf hK) hg.1.aestronglyMeasurable (ae_restrict_of_forall_mem hK.measurableSet fun x hx => hC x (hR x hx))
@[fun_prop] lemma LI.mul' (hg : LB g) (hf : LI f) : LI (fun x => g x * f x) := by simpa only [mul_comm] using hf.mul hg
@[fun_prop] lemma LI.div_const (c : ℝ) (hf : LI f) : LI (fun x => f x / c) := hf.mul (LB.const _)
@[fun_prop] lemma LB.li (hf : LB f) : LI f := by simpa using (LI.const 1).mul hf
@[fun_prop] lemma LI.pow (n : ℕ) (hf : LB f) : LI (fun x => f x ^ n) := (hf.pow n).li
@[fun_prop] lemma LI.d (hf : LL f) (v : E) : LI (fun x => D f v x) := (LB.d hf v).li
@[fun_prop] lemma LL.li (hf : LL f) : LI f := hf.lb.li
@[fun_prop] lemma LI.sum {ι : Type} (s : Finset ι) {f : ι → E → ℝ} (h : ∀ i, LI (f i)) : LI (fun x => ∑ i ∈ s, f i x) := by
  classical
  induction s using Finset.induction with
  --> ⊢ LI fun x => ∑ i ∈ ∅, f i x
  | empty => simpa using LI.const _
  --> a : ι;  ha : a ∉ s;  ih : LI fun x => ∑ i ∈ s, f i x  ⊢ LI fun x => ∑ i ∈ insert a s, f i x
  | insert a s ha ih => simpa [Finset.sum_insert ha] using (h a).add ih
lemma Test.int (hf : Test f) (hg : LI g) (h : ∀ x, f x = 0 → (∀ v, D f v x = 0) → g x = 0) : Integrable g := by
  refine (LocallyIntegrable.integrableOn_isCompact hg hf.2).integrable_of_forall_notMem_eq_zero fun x hx => ?_
  --> x : E;  hx : x ∉ tsupport f  ⊢ g x = 0
  exact h x (image_eq_zero_of_notMem_tsupport hx) fun v => D_zero (notMem_tsupport_iff_eventuallyEq.1 hx)
macro "tint " h:term : tactic => `(tactic| (refine Test.int $h ?_ ?_; (· fun_prop); (· intro x h0 h1; simp [h0, h1])))
lemma Test.intV (hf : Test f) (hV : LI V) : Integrable (fun x => V x * f x ^ 2) := by
  have := hf.1; /-> this : LL f -/ tint hf
lemma Test.intD (hf : Test f) (v : E) : ∫ x, D f v x = 0 := by
  obtain ⟨K, hK⟩ := hf.lip
  --> K : NNReal;  hK : LipschitzWith K f
  simpa [D, lineDeriv] using ((LipschitzWith.const (1:ℝ)).integral_lineDeriv_mul_eq (μ := volume) hK hf.2 (-v)).symm
variable {ι : Type} [Fintype ι] {e : ι → E}
lemma Test.field (hf : Test f) (e : ι → E) (Y : ι → E → ℝ) (hY : ∀ k, LL (Y k)) (hg : Integrable g)
    (h : ∀ᵐ x, ∑ k, (D (Y k) (e k) x * f x ^ 2 + 2 * Y k x * f x * D f (e k) x) ≤ g x) : 0 ≤ ∫ x, g x := by
  have T := fun k => (hf.mul hf.1).mul (hY k)
  --> T : ∀ (k : ι), Test fun x => Y k x * (f x * f x)
  have I := fun k => (T k).int (LB.d (T k).1 (e k)).li fun x _ h => h _
  --> I : ∀ (k : ι), Integrable (fun x => D (fun x => Y k x * (f x * f x)) (e k) x) volume
  refine le_trans ?_ (integral_mono_ae (integrable_finsetSum Finset.univ fun k _ => I k) hg ?_)
  --> ⊢ 0 ≤ ∫ (x : E), ∑ i, D (fun x => Y i x * (f x * f x)) (e i) x
  · rw [integral_finsetSum _ fun k _ => I k]; /-> ⊢ 0 ≤ ∑ i, ∫ (a : E), D (fun x => Y i x * (f x * f x)) (e i) a -/ simp [(T _).intD]
  --> ⊢ (fun a => ∑ i, D (fun x => Y i x * (f x * f x)) (e i) a) ≤ᵐ[volume] g
  filter_upwards [h, hf.1.ae, ae_all_iff.2 fun k => (hY k).ae] with x h a b
  --> x : E;  h : ∑ k, (D (Y k) (e k) x * f x ^ 2 + 2 * Y k x * f x * D f (e k) x) ≤ g x
  --> a : ∀ (v : E), HD f (D f v x) v x;  b : ∀ (i : ι) (v : E), HD (Y i) (D (Y i) v x) v x
  --> ⊢ ∑ i, D (fun x => Y i x * (f x * f x)) (e i) x ≤ g x
  refine le_trans (le_of_eq (Finset.sum_congr rfl fun k _ => ?_)) h
  --> k : ι;  x✝ : k ∈ Finset.univ
  --> ⊢ D (fun x => Y k x * (f x * f x)) (e k) x = D (Y k) (e k) x * f x ^ 2 + 2 * Y k x * f x * D f (e k) x
  rw [((b k _).mul ((a _).mul (a _))).eq]; /-> ⊢ D (Y k) (e k) x * (f x * f x) + Y k x * (D f (e k) x * f x + f x * D f (e k) x) = … -/ ring

def qd (e : ι → E) (V f g : E → ℝ) (x : E) : ℝ := (∑ k, D f (e k) x * D g (e k) x) / 2 + V x * (f x * g x)
def Q (e : ι → E) (V f g : E → ℝ) : ℝ := ∫ x, qd e V f g x
def Ex (f V : E → ℝ) : ℝ := ∫ x, V x * f x ^ 2
def Nm (f : E → ℝ) : ℝ := ∫ x, f x ^ 2
lemma Nm_nn (f : E → ℝ) : 0 ≤ Nm f := integral_nonneg fun _ => sq_nonneg _
lemma Ex_const (c : ℝ) : Ex f (fun _ => c) = c * Nm f := integral_const_mul _ _
lemma Ex_cmul (c : ℝ) : Ex f (fun x => c * V x) = c * Ex f V := by simp [Ex, mul_assoc, integral_const_mul]
lemma Ex_add (hf : Test f) (hV : LI V) (hW : LI W) : Ex f (fun x => V x + W x) = Ex f V + Ex f W := by
  simp only [Ex, add_mul]; /-> ⊢ ∫ (x : E), V x * f x ^ 2 + W x * f x ^ 2 = (∫ (x : E), V x * f x ^ 2) + ∫ (x : E), W x * f x ^ 2 -/ exact integral_add (hf.intV hV) (hf.intV hW)
lemma Ex_sub (hf : Test f) (hV : LI V) (hW : LI W) : Ex f (fun x => V x - W x) = Ex f V - Ex f W := by
  simp only [Ex, sub_mul]; /-> ⊢ ∫ (x : E), V x * f x ^ 2 - W x * f x ^ 2 = (∫ (x : E), V x * f x ^ 2) - ∫ (x : E), W x * f x ^ 2 -/ exact integral_sub (hf.intV hV) (hf.intV hW)
lemma Ex_sum {κ : Type} (s : Finset κ) {V : κ → E → ℝ} (hf : Test f) (hV : ∀ i, LI (V i)) : Ex f (fun x => ∑ i ∈ s, V i x) = ∑ i ∈ s, Ex f (V i) := by
  simp only [Ex, Finset.sum_mul]; /-> ⊢ ∫ (x : E), ∑ i ∈ s, V i x * f x ^ 2 = ∑ i ∈ s, ∫ (x : E), V i x * f x ^ 2 -/ exact integral_finsetSum _ fun i _ => hf.intV (hV i)
lemma Ex_mono (hf : Test f) (hV : LI V) (hW : LI W) (h : ∀ᵐ x, V x ≤ W x) : Ex f V ≤ Ex f W :=
  integral_mono_ae (hf.intV hV) (hf.intV hW) (h.mono fun x h => mul_le_mul_of_nonneg_right h (sq_nonneg _))
lemma qd_int (hV : LI V) (hf : Test f) (hg : Test g) : Integrable (qd e V f g) := by
  have := hf.1; have := hg.1; unfold qd; /-> this✝ : LL f;  this : LL g  ⊢ Integrable (fun x => (∑ k, D f (e k) x * D g (e k) x) / 2 + V x * (f x * g x)) volume -/ tint hf
lemma Q_symm (f g : E → ℝ) : Q e V f g = Q e V g f := by simp only [Q, qd, mul_comm]
lemma Q_add (hV : LI V) (hf : Test f) (hg : Test g) (hh : Test h) : Q e V (fun x => f x + g x) h = Q e V f h + Q e V g h := by
  rw [Q, Q, Q, ← integral_add (qd_int hV hf hh) (qd_int hV hg hh)]
  --> ⊢ ∫ (x : E), qd e V (fun x => f x + g x) h x = ∫ (a : E), qd e V f h a + qd e V g h a
  apply integral_congr_ae
  --> ⊢ qd e V (fun x => f x + g x) h =ᵐ[volume] fun a => qd e V f h a + qd e V g h a
  filter_upwards [hf.1.ae, hg.1.ae] with x a b
  --> x : E;  a : ∀ (v : E), HD f (D f v x) v x;  b : ∀ (v : E), HD g (D g v x) v x
  --> ⊢ qd e V (fun x => f x + g x) h x = qd e V f h x + qd e V g h x
  simp only [qd, ((a _).add (b _)).eq, add_mul, Finset.sum_add_distrib]; /-> ⊢ (∑ x_1, D f (e x_1) x * D h (e x_1) x + ∑ x_1, D g (e x_1) x * D h (e x_1) x) / 2 + V x * (f x * h x + g x * h x) = (∑ x_1, D f (e x_1) x * D h (e x_1) x) / 2 + V x * (f x * h x) + ((∑ x_1, D g (e x_1) x * D h (e x_1) x) / 2 + V x * (g x * h x)) -/ ring
lemma Q_cmul (c : ℝ) : Q e V (fun x => c * f x) h = c * Q e V f h := by
  rw [Q, Q, ← integral_const_mul]; congr; ext x
  --> x : E  ⊢ qd e V (fun x => c * f x) h x = c * qd e V f h x
  simp only [qd, D, lineDeriv, deriv_const_mul_field, mul_assoc, ← Finset.mul_sum]; /-> ⊢ (c * ∑ i, deriv (fun y => f (x + y • e i)) 0 * deriv (fun t => h (x + t • e i)) 0) / 2 + V x * (c * (f x * h x)) = c * ((∑ k, deriv (fun t => f (x + t • e k)) 0 * deriv (fun t => h (x + t • e k)) 0) / 2 + V x * (f x * h x)) -/ ring
lemma Q_neg : Q e V (fun x => - f x) h = - Q e V f h := by simpa using Q_cmul (e := e) (V := V) (f := f) (h := h) (-1)
lemma Q_sub (hV : LI V) (hf : Test f) (hg : Test g) (hh : Test h) : Q e V (fun x => f x - g x) h = Q e V f h - Q e V g h := by
  simpa [Q_neg, sub_eq_add_neg] using Q_add (e := e) hV hf (hg.cmul (-1)) hh
lemma Q_sum {κ : Type} (s : Finset κ) {f : κ → E → ℝ} (hV : LI V) (hf : ∀ i, Test (f i)) (hh : Test h) :
    Q e V (fun x => ∑ i ∈ s, f i x) h = ∑ i ∈ s, Q e V (f i) h := by
  classical
  induction s using Finset.induction with
  --> ⊢ Q e V (fun x => ∑ i ∈ ∅, f i x) h = ∑ i ∈ ∅, Q e V (f i) h
  | empty => simp [Q, qd, D, lineDeriv]
  --> a : κ;  ha : a ∉ s;  ih : Q e V (fun x => ∑ i ∈ s, f i x) h = ∑ i ∈ s, Q e V (f i) h
  --> ⊢ Q e V (fun x => ∑ i ∈ insert a s, f i x) h = ∑ i ∈ insert a s, Q e V (f i) h
  | insert a s ha ih => simp only [Finset.sum_insert ha]; /-> ⊢ Q e V (fun x => f a x + ∑ i ∈ s, f i x) h = Q e V (f a) h + ∑ i ∈ s, Q e V (f i) h -/ rw [Q_add hV (hf a) (Test.sum s hf) hh, ih]
lemma Q_quad (hV : LI V) (hf : Test f) (hg : Test g) (c : ℝ) :
    Q e V (fun x => f x + c * g x) (fun x => f x + c * g x) = Q e V f f + 2 * c * Q e V g f + c ^ 2 * Q e V g g := by
  have := hg.cmul c
  --> this : Test fun x => c * g x
  rw [Q_add hV hf this (hf.add this), Q_cmul, Q_symm f, Q_symm g, Q_add hV hf this hf, Q_add hV hf this hg, Q_cmul, Q_cmul, Q_symm f g]; /-> ⊢ Q e V f f + c * Q e V g f + c * (Q e V g f + c * Q e V g g) = … -/ ring
lemma Q_pot (hV : LI V) (hf : Test f) : Q e V f f = Q e (fun _ => 0) f f + Ex f V := by
  rw [Q, Q, Ex, ← integral_add (qd_int (LI.const 0) hf hf) (hf.intV hV)]; /-> ⊢ ∫ (x : E), qd e V f f x = ∫ (a : E), qd e (fun x => 0) f f a + V a * f a ^ 2 -/ simp [qd, sq]
lemma Q_shift (hV : LI V) (hf : Test f) (c : ℝ) : Q e (fun x => V x - c) f f = Q e V f f - c * Nm f := by
  rw [Q_pot (by fun_prop) hf, Q_pot hV hf, Ex_sub hf hV (LI.const c), Ex_const]; /-> ⊢ Q e (fun x => 0) f f + (Ex f V - c * Nm f) = Q e (fun x => 0) f f + Ex f V - c * Nm f -/ ring
lemma Q_nn (hV : ∀ x, 0 ≤ V x) : 0 ≤ Q e V f f := integral_nonneg fun x => by
  --> ⊢ 0 x ≤ qd e V f f x
  have := hV x; simp only [qd, ← sq, Pi.zero_apply]; /-> this : 0 ≤ V x  ⊢ 0 ≤ (∑ x_1, D f (e x_1) x ^ 2) / 2 + V x * f x ^ 2 -/ positivity
lemma Q_ims (hV : LI V) (hf : Test f) (hg : LL g) : Q e V (fun x => g x * f x) (fun x => g x * f x) =
    Q e V (fun x => g x * g x * f x) f + Ex f (fun x => (∑ k, D g (e k) x ^ 2) / 2) := by
  rw [Q, Q, Ex, ← integral_add (qd_int hV (hf.mul (hg.mul hg)) hf) (hf.intV (by fun_prop))]
  --> ⊢ ∫ (x : E), qd e V (fun x => g x * f x) (fun x => g x * f x) x = ∫ (a : E), qd e V (fun x => g x * g x * f x) f a + (∑ k, D g (e k) a ^ 2) / 2 * f a ^ 2
  apply integral_congr_ae
  --> ⊢ (qd e V (fun x => g x * f x) fun x => g x * f x) =ᵐ[volume] fun a => …
  filter_upwards [hf.1.ae, hg.ae] with x a b
  --> x : E;  a : ∀ (v : E), HD f (D f v x) v x;  b : ∀ (v : E), HD g (D g v x) v x
  --> ⊢ qd e V (fun x => g x * f x) (fun x => g x * f x) x = qd e V (fun x => g x * g x * f x) f x + (∑ k, D g (e k) x ^ 2) / 2 * f x ^ 2
  have : ∀ v, D (fun x => g x * f x) v x * D (fun x => g x * f x) v x = D (fun x => g x * g x * f x) v x * D f v x + D g v x ^ 2 * f x ^ 2 := fun v => by
    --> v : E
    --> ⊢ D (fun x => g x * f x) v x * D (fun x => g x * f x) v x = D (fun x => g x * g x * f x) v x * D f v x + D g v x ^ 2 * f x ^ 2
    rw [((b _).mul (a _)).eq, (((b _).mul (b _)).mul (a _)).eq]; /-> ⊢ (D g v x * f x + g x * D f v x) * (D g v x * f x + g x * D f v x) = ((D g v x * g x + g x * D g v x) * f x + g x * g x * D f v x) * D f v x + D g v x ^ 2 * f x ^ 2 -/ ring
  simp only [qd, this, Finset.sum_add_distrib, ← Finset.sum_mul]; /-> ⊢ (∑ x_1, D (fun x => g x * g x * f x) (e x_1) x * D f (e x_1) x + (∑ i, D g (e i) x ^ 2) * f x ^ 2) / 2 + V x * (g x * f x * (g x * f x)) = (∑ x_1, D (fun x => g x * g x * f x) (e x_1) x * D f (e x_1) x) / 2 + V x * (g x * g x * f x * f x) + (∑ i, D g (e i) x ^ 2) / 2 * f x ^ 2 -/ ring
/-- approximate Euler–Lagrange equation -/
lemma Q_small (e : ι → E) (c K : ℝ) {η : ℝ} (hη : 0 < η) : ∃ t > 0, ∀ V f g : E → ℝ, LI V → (∀ x, c ≤ V x) → Test f → LL g →
    (∀ x, |g x| ≤ K) → (∀ k x, |D g (e k) x| ≤ K) →
    (∀ s : ℝ, 0 ≤ Q e V (fun x => f x + s * (g x * f x)) (fun x => f x + s * (g x * f x))) →
    Q e V (fun x => g x * f x) f ≤ t * Q e V f f + η * Nm f := by
  set B := K ^ 2 * (Fintype.card ι + 2 * |c|) with hB
  obtain ⟨s, s0, hs⟩ := exists_pos_mul_lt hη B
  --> s : ℝ;  s0 : 0 < s;  hs : B * s < η
  refine ⟨1 / s + s * K ^ 2, by positivity, fun V f g hV hc hf hg h1 h2 h3 => ?_⟩
  --> V f g : E → ℝ;  hV : LI V;  hc : ∀ (x : E), c ≤ V x;  hf : Test f;  hg : LL g
  --> h1 : ∀ (x : E), |g x| ≤ K;  h2 : ∀ (k : ι) (x : E), |D g (e k) x| ≤ K
  --> h3 : ∀ (s : ℝ), 0 ≤ Q e V (fun x => f x + s * (g x * f x)) fun x => f x + s * (g x * f x)
  --> ⊢ Q e V (fun x => g x * f x) f ≤ (1 / s + s * K ^ 2) * Q e V f f + η * Nm f
  have T := hf.mul hg
  --> T : Test fun x => g x * f x
  have a := h3 (-s); rw [Q_quad hV hf T] at a
  --> a : 0 ≤ Q e V f f + 2 * -s * Q e V (fun x => g x * f x) f + (-s) ^ 2 * Q e V (fun x => g x * f x) fun x => g x * f x
  have q0 : 0 ≤ Q e V f f := by simpa using h3 0
  have b : Q e V (fun x => g x * f x) (fun x => g x * f x) ≤ 2 * K ^ 2 * Q e V f f + B * Nm f := by
    have i1 := (qd_int (e := e) hV hf hf).const_mul (2 * K ^ 2)
    --> i1 : Integrable (fun x => 2 * K ^ 2 * qd e V f f x) volume
    have i2 := hf.intV (LI.const B)
    --> i2 : Integrable (fun x => B * f x ^ 2) volume
    rw [← Ex_const, Q, Q, Ex, ← integral_const_mul, ← integral_add i1 i2]
    --> ⊢ ∫ (x : E), qd e V (fun x => g x * f x) (fun x => g x * f x) x ≤ ∫ (a : E), 2 * K ^ 2 * qd e V f f a + B * f a ^ 2
    apply integral_mono_ae (qd_int hV T T) (i1.add i2)
    --> ⊢ (qd e V (fun x => g x * f x) fun x => g x * f x) ≤ᵐ[volume] (fun x => 2 * K ^ 2 * qd e V f f x) + fun x => B * f x ^ 2
    filter_upwards [hf.1.ae, hg.ae] with x a b
    --> x : E;  a : ∀ (v : E), HD f (D f v x) v x;  b : ∀ (v : E), HD g (D g v x) v x
    --> ⊢ qd e V (fun x => g x * f x) (fun x => g x * f x) x ≤ ((fun x => 2 * K ^ 2 * qd e V f f x) + fun x => B * f x ^ 2) x
    have sq' : ∀ {u : ℝ}, |u| ≤ K → u ^ 2 ≤ K ^ 2 := fun h => sq_le_sq.2 (h.trans (le_abs_self _))
    have g2 := sq' (h1 x)
    --> g2 : g x ^ 2 ≤ K ^ 2
    have : ∑ k, D (fun x => g x * f x) (e k) x ^ 2 ≤ ∑ k, 2 * K ^ 2 * (D f (e k) x ^ 2 + f x ^ 2) := Finset.sum_le_sum fun k _ => by
      --> k : ι;  x✝ : k ∈ Finset.univ
      --> ⊢ D (fun x => g x * f x) (e k) x ^ 2 ≤ 2 * K ^ 2 * (D f (e k) x ^ 2 + f x ^ 2)
      rw [((b _).mul (a _)).eq]
      --> ⊢ (D g (e k) x * f x + g x * D f (e k) x) ^ 2 ≤ 2 * K ^ 2 * (D f (e k) x ^ 2 + f x ^ 2)
      linear_combination 2 * f x ^ 2 * sq' (h2 k x) + 2 * D f (e k) x ^ 2 * g2 + sq_nonneg (D g (e k) x * f x - g x * D f (e k) x)
    simp [← Finset.mul_sum, Finset.sum_add_distrib] at this
    --> this : ∑ k, D (fun x => g x * f x) (e k) x ^ 2 ≤ 2 * K ^ 2 * (∑ x_1, D f (e x_1) x ^ 2 + ↑(Fintype.card ι) * f x ^ 2)
    have v0 : 0 ≤ V x + |c| := by linarith [hc x, neg_abs_le c]
    have : V x * g x ^ 2 ≤ 2 * K ^ 2 * (V x + |c|) := by nlinarith [sq_nonneg (g x), abs_nonneg c]
    have := mul_le_mul_of_nonneg_right this (sq_nonneg (f x))
    --> this : V x * g x ^ 2 * f x ^ 2 ≤ 2 * K ^ 2 * (V x + |c|) * f x ^ 2
    simp only [qd, ← sq, Pi.add_apply, hB]; /-> ⊢ (∑ x_1, D (fun x => g x * f x) (e x_1) x ^ 2) / 2 + V x * (g x * f x) ^ 2 ≤ 2 * K ^ 2 * ((∑ x_1, D f (e x_1) x ^ 2) / 2 + V x * f x ^ 2) + K ^ 2 * (↑(Fintype.card ι) + 2 * |c|) * f x ^ 2 -/ linarith
  have n0 := Nm_nn f
  --> n0 : 0 ≤ Nm f
  refine le_of_mul_le_mul_left ?_ s0
  --> ⊢ s * Q e V (fun x => g x * f x) f ≤ s * ((1 / s + s * K ^ 2) * Q e V f f + η * Nm f)
  have : s * ((1 / s + s * K ^ 2) * Q e V f f + η * Nm f) = (1 + s ^ 2 * K ^ 2) * Q e V f f + s * η * Nm f := by field_simp
  have p : 0 ≤ s * η * Nm f := by positivity
  rw [this]
  --> ⊢ s * Q e V (fun x => g x * f x) f ≤ (1 + s ^ 2 * K ^ 2) * Q e V f f + s * η * Nm f
  linear_combination (1/2) * a + s ^ 2 / 2 * b + (s * Nm f / 2) * hs.le + (1/2) * q0 + (1/2) * p
lemma int_inv (R : E →L[ℝ] E) (h : Function.Involutive R) (f : E → ℝ) : ∫ x, f (R x) = ∫ x, f x := by
  have d : LinearMap.det R.toLinearMap * LinearMap.det R.toLinearMap = 1 := by
    rw [← LinearMap.det_comp, show R.toLinearMap ∘ₗ R.toLinearMap = LinearMap.id from LinearMap.ext h]; /-> ⊢ LinearMap.det LinearMap.id = 1 -/ simp
  have m := Measure.map_linearMap_addHaar_eq_smul_addHaar volume (left_ne_zero_of_mul_eq_one d)
  --> m : Measure.map (⇑↑R) volume = ENNReal.ofReal |(LinearMap.det ↑R)⁻¹| • volume
  refine MeasurePreserving.integral_comp ⟨R.measurable, ?_⟩ (Homeomorph.measurableEmbedding ⟨h.toPerm, R.continuous, R.continuous⟩) f
  --> ⊢ Measure.map (⇑R) volume = volume
  rcases mul_self_eq_one_iff.1 d with d | d <;> simpa [d] using m
lemma D_clm (R : E →L[ℝ] E) (f : E → ℝ) (v x : E) : D (fun x => f (R x)) v x = D f (R v) (R x) := by simp [D, lineDeriv]
end Meas

/-! Smoothing of Lipschitz test functions. -/
section Smooth
open scoped Convolution
variable {E : Type} [NormedAddCommGroup E] [MeasureSpace E] [NormedSpace ℝ E] [FiniteDimensional ℝ E] [BorelSpace E] [(volume : Measure E).IsAddHaarMeasure] {f g V : E → ℝ}
structure Apx (u : ℕ → E → ℝ) (f : E → ℝ) : Prop where
  sm : ∀ n, ContDiff ℝ (⊤ : ℕ∞) (u n)
  su : ∃ K, IsCompact K ∧ ∀ n, ∀ x ∉ K, u n x = 0
  b0 : ∃ C, ∀ n x, ‖u n x‖ ≤ C
  b1 : ∀ v, ∃ C, ∀ n x, ‖D (u n) v x‖ ≤ C
  t0 : ∀ x, Tendsto (fun n => u n x) atTop (𝓝 (f x))
  t1 : ∀ v, ∀ᵐ x, Tendsto (fun n => D (u n) v x) atTop (𝓝 (D f v x))
lemma Apx.test {u} (h : Apx u f) (n : ℕ) : Test (u n) :=
  let ⟨_, a, b⟩ := h.su; ⟨LL.of ((h.sm n).of_le (by simp)), HasCompactSupport.intro a (b n)⟩
lemma Apx.lim {ι : Type} [Fintype ι] (e : ι → E) {u} (h : Apx u f) (hV : LI V) : Tendsto (fun n => Q e V (u n) (u n)) atTop (𝓝 (Q e V f f)) := by
  obtain ⟨K, hK, z⟩ := h.su
  --> K : Set E;  hK : IsCompact K;  z : ∀ (n : ℕ), ∀ x ∉ K, u n x = 0
  obtain ⟨C, hC⟩ := h.b0
  --> C : ℝ;  hC : ∀ (n : ℕ) (x : E), ‖u n x‖ ≤ C
  choose B hB using h.b1
  --> B : E → ℝ;  hB : ∀ (v : E) (n : ℕ) (x : E), ‖D (u n) v x‖ ≤ B v
  refine tendsto_integral_of_dominated_convergence (K.indicator fun x => (∑ k, B (e k) * B (e k)) * ‖(2:ℝ)⁻¹‖ + ‖V x‖ * (C * C))
    (fun n => (qd_int hV (h.test n) (h.test n)).1) ?_ (fun n => .of_forall fun x => ?_) ?_
  --> ⊢ Integrable (K.indicator fun x => (∑ k, B (e k) * B (e k)) * ‖2⁻¹‖ + ‖V x‖ * (C * C)) volume
  · rw [integrable_indicator_iff hK.measurableSet]
    --> ⊢ IntegrableOn (fun x => (∑ k, B (e k) * B (e k)) * ‖2⁻¹‖ + ‖V x‖ * (C * C)) K volume
    exact Integrable.add (LocallyIntegrable.integrableOn_isCompact (LI.const _) hK) ((LocallyIntegrable.integrableOn_isCompact hV hK).norm.mul_const _)
  --> n : ℕ;  x : E
  --> ⊢ ‖qd e V (u n) (u n) x‖ ≤ K.indicator (fun x => (∑ k, B (e k) * B (e k)) * ‖2⁻¹‖ + ‖V x‖ * (C * C)) x
  · by_cases hx : x ∈ K
    --> hx : x ∈ K
    · rw [indicator_of_mem hx]
      --> ⊢ ‖qd e V (u n) (u n) x‖ ≤ (∑ k, B (e k) * B (e k)) * ‖2⁻¹‖ + ‖V x‖ * (C * C)
      exact norm_add_le_of_le (norm_mul_le_of_le (norm_sum_le_of_le _ fun k _ => norm_mul_le_of_le (hB _ _ _) (hB _ _ _)) le_rfl) (norm_mul_le_of_le le_rfl (norm_mul_le_of_le (hC _ _) (hC _ _)))
    --> hx : x ∉ K
    · have : u n =ᶠ[𝓝 x] 0 := eventually_of_mem (hK.isClosed.compl_mem_nhds hx) (z n)
      simp [hx, qd, z n x hx, D_zero this]
  --> ⊢ ∀ᵐ (a : E), Tendsto (fun n => qd e V (u n) (u n) a) atTop (𝓝 (qd e V f f a))
  · filter_upwards [ae_all_iff.2 fun k => h.t1 (e k)] with x a
    --> x : E;  a : ∀ (i : ι), Tendsto (fun n => D (u n) (e i) x) atTop (𝓝 (D f (e i) x))
    --> ⊢ Tendsto (fun n => qd e V (u n) (u n) x) atTop (𝓝 (qd e V f f x))
    exact ((tendsto_finsetSum _ fun k _ => (a k).mul (a k)).div_const 2).add (((h.t0 x).mul (h.t0 x)).const_mul _)
lemma Test.apx (hf : Test f) : ∃ u, Apx u f := by
  let φ : ℕ → ContDiffBump (0:E) := fun n => ⟨1 / (n + 1) / 2, 1 / (n + 1), by positivity, half_lt_self (by positivity)⟩
  have t : Tendsto (fun n => (φ n).rOut) atTop (𝓝 0) := tendsto_one_div_add_atTop_nhds_zero_nat
  let c := fun n (g : E → ℝ) => (φ n).normed volume ⋆[ContinuousLinearMap.lsmul ℝ ℝ, volume] g
  obtain ⟨K, hK⟩ := hf.lip
  --> K : NNReal;  hK : LipschitzWith K f
  obtain ⟨C, hC⟩ := hf.1.cont.bounded_above_of_compact_support hf.2
  --> C : ℝ;  hC : ∀ (x : E), ‖f x‖ ≤ C
  have bd : ∀ (g : E → ℝ) C, (∀ x, ‖g x‖ ≤ C) → ∀ n x, ‖c n g x‖ ≤ C := fun g C h n x => by
    --> hC : ∀ (x : E), ‖f x‖ ≤ C✝;  g : E → ℝ;  h : ∀ (x : E), ‖g x‖ ≤ C;  n : ℕ;  x : E  ⊢ ‖c n g x‖ ≤ C
    refine (norm_integral_le_of_norm_le ((φ n).integrable_normed.mul_const C) (.of_forall fun y => ?_)).trans ?_
    --> y : E
    --> ⊢ ‖((ContinuousLinearMap.lsmul ℝ ℝ) ((φ n).normed volume y)) (g (x - y))‖ ≤ (φ n).normed volume y * C
    · exact norm_mul_le_of_le (abs_of_nonneg ((φ n).nonneg_normed y)).le (h _)
    --> ⊢ ∫ (x : E), (φ n).normed volume x * C ≤ C
    · simp [integral_mul_const, (φ n).integral_normed]
  have fc := hf.1.cont
  --> fc : Continuous[PseudoMetricSpace.toUniformSpace.toTopologicalSpace, _] f
  have d : ∀ n v x, D (c n f) v x = c n (D f v) x := fun n v x => by
    --> n : ℕ;  v x : E  ⊢ D (c n f) v x = c n (D f v) x
    have pc := (φ n).continuous_normed (μ := volume)
    --> pc : Continuous[PseudoMetricSpace.toUniformSpace.toTopologicalSpace, _] ((φ n).normed volume)
    have I : ∀ x, Integrable fun y => (φ n).normed volume y * f (x - y) := fun x =>
      Continuous.integrable_of_hasCompactSupport (by fun_prop) (φ n).hasCompactSupport_normed.mul_right
    refine HasDerivAt.deriv (hasDerivAt_integral_of_dominated_loc_of_lip (F := fun (t : ℝ) y => (φ n).normed volume y * f (x + t • v - y))
      (F' := fun y => (φ n).normed volume y * D f v (x - y)) univ_mem (.of_forall fun t => (I _).1) (I _) ?_ (.of_forall fun y => ?_) ((φ n).integrable_normed.mul_const (K * ‖v‖)) ?_).2
    --> ⊢ AEStronglyMeasurable (fun y => (φ n).normed volume y * D f v (x - y)) volume
    · exact (pc.measurable.mul ((LB.d hf.1 v).1.comp (by fun_prop))).aestronglyMeasurable
    --> y : E
    --> ⊢ LipschitzOnWith (nnabs ((φ n).normed volume y * (↑K * ‖v‖))) (fun x_1 => (φ n).normed volume y * f (x + x_1 • v - y)) univ
    · refine LipschitzOnWith.of_dist_le_mul fun a _ b _ => ?_
      --> a : ℝ;  x✝¹ : a ∈ univ;  b : ℝ;  x✝ : b ∈ univ
      --> ⊢ dist ((φ n).normed volume y * f (x + a • v - y)) ((φ n).normed volume y * f (x + b • v - y)) ≤ ↑… * dist a b
      have := hK.dist_le_mul (x + a • v - y) (x + b • v - y)
      --> this : dist (f (x + a • v - y)) (f (x + b • v - y)) ≤ ↑K * dist (x + a • v - y) (x + b • v - y)
      simp [dist_eq_norm, ← sub_smul, norm_smul, ← mul_sub] at this ⊢
      --> this : |f (x + a • v - y) - f (x + b • v - y)| ≤ ↑K * (|a - b| * ‖v‖)
      --> ⊢ |(φ n).normed volume y| * |f (x + a • v - y) - f (x + b • v - y)| ≤ |(φ n).normed volume y| * (↑K * ‖v‖) * |a - b|
      linear_combination |(φ n).normed volume y| * this
    --> ⊢ ∀ᵐ (a : E), HasDerivAt (fun x_1 => (φ n).normed volume a * f (x + x_1 • v - a)) ((φ n).normed volume a * D f v (x - a)) 0
    · filter_upwards [(Measure.measurePreserving_sub_left volume x).quasiMeasurePreserving.ae hf.1.ae] with y h
      --> y : E;  h : ∀ (v : E), HD f (D f v (x - y)) v (x - y)
      --> ⊢ HasDerivAt (fun x_1 => (φ n).normed volume y * f (x + x_1 • v - y)) ((φ n).normed volume y * D f v (x - y)) 0
      simpa only [HD, sub_add_eq_add_sub] using (h v).cmul ((φ n).normed volume y)
  obtain ⟨R, -, hR⟩ := hf.2.exists_pos_le_norm
  --> R : ℝ;  hR : ∀ (x : E), R ≤ ‖x‖ → f x = 0
  refine ⟨fun n => c n f, fun n => (φ n).hasCompactSupport_normed.contDiff_convolution_left _ (φ n).contDiff_normed hf.1.li,
    ⟨_, isCompact_closedBall 0 (R + 1), fun n x hx => ?_⟩, ⟨C, bd f C hC⟩, fun v => ?_, ContDiffBump.convolution_tendsto_right_of_continuous t fc, fun v => ?_⟩
  --> n : ℕ;  x : E;  hx : x ∉ Metric.closedBall 0 (R + 1)  ⊢ c n f x = 0
  · refine integral_eq_zero_of_ae (.of_forall fun y => ?_)
    --> y : E  ⊢ (fun t => ((ContinuousLinearMap.lsmul ℝ ℝ) ((φ n).normed volume t)) (f (x - t))) y = 0 y
    by_cases h : y ∈ Function.support ((φ n).normed volume)
    --> h : y ∈ Function.support ((φ n).normed volume)
    · rw [(φ n).support_normed_eq] at h
      --> h : y ∈ Metric.ball 0 (φ n).rOut
      have : (φ n).rOut ≤ 1 := div_le_self zero_le_one (by simp)
      simp at h hx
      --> h : ‖y‖ < (φ n).rOut;  hx : R + 1 < ‖x‖
      simp [hR (x - y) (by linarith [norm_sub_norm_le x y])]
    --> h : y ∉ Function.support ((φ n).normed volume)
    · simp at h; /-> h : (φ n).normed volume y = 0 -/ simp [h]
  --> v : E  ⊢ ∃ C, ∀ (n : ℕ) (x : E), ‖D (c n f) v x‖ ≤ C
  · simp only [d]; /-> ⊢ ∃ C, ∀ (n : ℕ) (x : E), ‖c n (D f v) x‖ ≤ C -/ exact ⟨_, bd _ _ fun x => norm_lineDeriv_le_of_lipschitz ℝ hK⟩
  --> v : E  ⊢ ∀ᵐ (x : E), Tendsto (fun n => D (c n f) v x) atTop (𝓝 (D f v x))
  · simp only [d]
    --> ⊢ ∀ᵐ (x : E), Tendsto (fun n => c n (D f v) x) atTop (𝓝 (D f v x))
    exact ContDiffBump.ae_convolution_tendsto_right_of_locallyIntegrable (K := 2) t (.of_forall fun n => by simp only [φ]; linarith) (LB.d hf.1 v).li
lemma Apx.comb {κ : Type} [Fintype κ] {u} (h : Apx u f) (hf : LL f) (c : κ → ℝ) (R : κ → E ≃L[ℝ] E)
    (e : f = fun x => ∑ k, c k * f (R k x)) : Apx (fun n x => ∑ k, c k * u n (R k x)) f := by
  have d : ∀ (g : E → ℝ) v x, (∀ k, HD g (D g (R k v) (R k x)) (R k v) (R k x)) → D (fun x => ∑ k, c k * g (R k x)) v x = ∑ k, c k * D g (R k v) (R k x) := fun g v x h =>
    HD.eq (HasDerivAt.fun_sum fun k _ => by simpa [HD] using (h k).cmul (c k))
  have du := fun n v x => d (u n) v x fun k => ((h.sm n).differentiable (by simp) _).lineDifferentiableAt.hasLineDerivAt
  --> du : ∀ (n : ℕ) (v x : E), D (fun x => ∑ k, c k * u n ((R k) x)) v x = ∑ k, c k * D (u n) ((R k) v) ((R k) x)
  obtain ⟨K, hK, z⟩ := h.su
  --> K : Set E;  hK : IsCompact K;  z : ∀ (n : ℕ), ∀ x ∉ K, u n x = 0
  obtain ⟨C, hC⟩ := h.b0
  --> C : ℝ;  hC : ∀ (n : ℕ) (x : E), ‖u n x‖ ≤ C
  choose B hB using h.b1
  --> B : E → ℝ;  hB : ∀ (v : E) (n : ℕ) (x : E), ‖D (u n) v x‖ ≤ B v
  refine ⟨fun n => ContDiff.sum fun k _ => contDiff_const.mul ((h.sm n).comp (R k).contDiff),
    ⟨⋃ k, R k ⁻¹' K, isCompact_iUnion fun k => (R k).toHomeomorph.isCompact_preimage.2 hK, fun n x hx => ?_⟩,
    ⟨_, fun n x => norm_sum_le_of_le _ fun k _ => norm_mul_le_of_le le_rfl (hC _ _)⟩, fun v => ?_,
    fun x => ?_, fun v => ?_⟩
  --> n : ℕ;  x : E;  hx : x ∉ ⋃ k, ⇑(R k) ⁻¹' K  ⊢ ∑ k, c k * u n ((R k) x) = 0
  · simp at hx; /-> hx : ∀ (x_1 : κ), (R x_1) x ∉ K -/ simp [z n _ (hx _)]
  --> v : E  ⊢ ∃ C, ∀ (n : ℕ) (x : E), ‖D (fun x => ∑ k, c k * u n ((R k) x)) v x‖ ≤ C
  · simp only [du]; /-> ⊢ ∃ C, ∀ (n : ℕ) (x : E), ‖∑ k, c k * D (u n) ((R k) v) ((R k) x)‖ ≤ C -/ exact ⟨_, fun n x => norm_sum_le_of_le _ fun k _ => norm_mul_le_of_le le_rfl (hB _ _ _)⟩
  --> x : E  ⊢ Tendsto (fun n => ∑ k, c k * u n ((R k) x)) atTop (𝓝 (f x))
  · rw [e]; /-> ⊢ Tendsto (fun n => ∑ k, c k * u n ((R k) x)) atTop (𝓝 ((fun x => ∑ k, c k * f ((R k) x)) x)) -/ exact tendsto_finsetSum _ fun k _ => (h.t0 _).const_mul _
  --> v : E  ⊢ ∀ᵐ (x : E), Tendsto (fun n => D (fun x => ∑ k, c k * u n ((R k) x)) v x) atTop (𝓝 (D f v x))
  · have q := fun k => (Measure.LinearMap.quasiMeasurePreserving volume (R k).toLinearEquiv.toLinearMap (R k).toLinearEquiv.isUnit_det'.ne_zero).ae (hf.ae.and (h.t1 (R k v)))
    --> q : ∀ (k : κ), ∀ᵐ (x : E), (∀ (v : E), HD f (D f v (↑↑(R k) x)) v (↑↑(R k) x)) ∧ Tendsto (fun n => D (u n) ((R k) v) (↑↑(R k) x)) atTop (𝓝 (D f ((R k) v) (↑↑(R k) x)))
    filter_upwards [ae_all_iff.2 q] with x a
    --> x : E
    --> a : ∀ (i : κ), (∀ (v : E), HD f (D f v (↑↑(R i) x)) v (↑↑(R i) x)) ∧ Tendsto (fun n => D (u n) ((R i) v) (↑↑(R i) x)) atTop (𝓝 (D f ((R i) v) (↑↑(R i) x)))
    rw [e, d f v x fun k => (a k).1 _]; simp only [du]
    --> ⊢ Tendsto (fun n => ∑ k, c k * D (u n) ((R k) v) ((R k) x)) atTop (𝓝 (∑ k, c k * D f ((R k) v) ((R k) x)))
    exact tendsto_finsetSum _ fun k _ => (a k).2.const_mul _
end Smooth

/-! Newton's theorem and Coulomb potentials. -/
section Pot
open scoped ENNReal
abbrev Sph := Metric.sphere (0 : Space) 1
def sp : Measure Sph := (ENNReal.ofReal (4 * π))⁻¹ • (volume : Measure Space).toSphere
lemma sph3 : (volume : Measure Space).toSphere univ = ENNReal.ofReal (4 * π) := by
  rw [Measure.toSphere_apply_univ, EuclideanSpace.volume_ball_fin_three, show 4 * π = 3 * (π * 4 / 3) by ring, ENNReal.ofReal_mul (p := 3) (by simp)]; simp
instance sp_prob : IsProbabilityMeasure sp := ⟨by
  rw [sp, Measure.smul_apply, sph3]; exact ENNReal.inv_mul_cancel (by positivity) ENNReal.ofReal_ne_top⟩
lemma polar0 (n : ℕ) (F : EuclideanSpace ℝ (Fin (n + 1)) → ℝ≥0∞) (hF : Measurable F) :
    ∫⁻ z, F z = ∫⁻ s in Ioi (0:ℝ), ENNReal.ofReal (s ^ n) * ∫⁻ w, F (s • w.1) ∂(volume : Measure (EuclideanSpace ℝ (Fin (n + 1)))).toSphere := by
  have h := (volume : Measure (EuclideanSpace ℝ (Fin (n + 1)))).measurePreserving_homeomorphUnitSphereProd.lintegral_comp (f := fun p => F (p.2.1 • p.1.1)) (by fun_prop)
  --> h : ∫⁻ (a : ↑{0}ᶜ), F (↑((homeomorphUnitSphereProd (EuclideanSpace ℝ (Fin (n + 1)))) a).2 • ↑((homeomorphUnitSphereProd (EuclideanSpace ℝ (Fin (n + 1)))) a).1) ∂Measure.comap Subtype.val volume = ∫⁻ (b : ↑(Metric.sphere 0 1) × ↑(Ioi 0)), F (↑b.2 • ↑b.1) ∂volume.toSphere.prod (Measure.volumeIoiPow (Module.finrank ℝ (EuclideanSpace ℝ (Fin (n + 1))) - 1))
  rw [lintegral_congr (g := fun x => F x.1) (fun x => by have : x.1 ≠ 0 := x.2; simp [this]), lintegral_subtype_comap (by simp) F, restrict_compl_singleton] at h
  --> h : ∫⁻ (x : EuclideanSpace ℝ (Fin (n + 1))), F x ∂volume = …
  rw [h, lintegral_prod_symm _ (by fun_prop), Measure.volumeIoiPow, lintegral_withDensity_eq_lintegral_mul _ (by fun_prop) (Measurable.lintegral_prod_right (by fun_prop)), ← lintegral_subtype_comap measurableSet_Ioi]
  --> ⊢ ∫⁻ (a : ↑(Ioi 0)), ((fun r => ENNReal.ofReal (↑r ^ (Module.finrank ℝ (EuclideanSpace ℝ (Fin (n + 1))) - 1))) * fun x => ∫⁻ (y : ↑(Metric.sphere 0 1)), F (↑(y, x).2 • ↑(y, x).1) ∂volume.toSphere) a ∂Measure.comap Subtype.val volume = ∫⁻ (x : ↑(Ioi 0)), ENNReal.ofReal (↑x ^ n) * ∫⁻ (w : ↑(Metric.sphere 0 1)), F (↑x • ↑w) ∂volume.toSphere ∂Measure.comap Subtype.val volume
  simp
lemma polar (F : Space → ℝ≥0∞) (hF : Measurable F) :
    ∫⁻ z, F z = ∫⁻ s in Ioi (0:ℝ), ENNReal.ofReal (s ^ 2 * (4 * π)) * ∫⁻ w, F (s • w.1) ∂sp := by
  rw [polar0 2 F hF]; congr; ext s
  --> s : ℝ  ⊢ ENNReal.ofReal (s ^ 2) * ∫⁻ (w : ↑(Metric.sphere 0 1)), F (s • ↑w) ∂volume.toSphere = …
  rw [sp, lintegral_smul_measure, ENNReal.ofReal_mul (sq_nonneg s), mul_assoc, smul_eq_mul, ENNReal.mul_inv_cancel_left (by positivity) ENNReal.ofReal_ne_top]
lemma plane (t : ℝ) (F : ℝ → ℝ≥0∞) (hF : Measurable F) :
    ∫⁻ w : EuclideanSpace ℝ (Fin 2), F √(t ^ 2 + ‖w‖ ^ 2) = ∫⁻ s in Ioi |t|, ENNReal.ofReal (s * (2 * π)) * F s := by
  have im : (fun r => √(t ^ 2 + r ^ 2)) '' Ioi 0 = Ioi |t| := by
    ext s; constructor
    --> s : ℝ  ⊢ s ∈ (fun r => √(t ^ 2 + r ^ 2)) '' Ioi 0 → s ∈ Ioi |t|
    · rintro ⟨r, (h : 0 < r), rfl⟩; /-> r : ℝ;  h : 0 < r  ⊢ (fun r => √(t ^ 2 + r ^ 2)) r ∈ Ioi |t| -/ exact lt_sqrt_of_sq_lt (by simp [h])
    --> s : ℝ  ⊢ s ∈ Ioi |t| → s ∈ (fun r => √(t ^ 2 + r ^ 2)) '' Ioi 0
    · intro (h : |t| < s)
      --> h : |t| < s
      have : 0 < s ^ 2 - t ^ 2 := by nlinarith [abs_lt.1 h]
      exact ⟨_, sqrt_pos.2 this, by simp [sq_sqrt this.le, (abs_nonneg t).trans h.le]⟩
  rw [polar0 1 _ (by fun_prop), ← im, lintegral_image_eq_lintegral_abs_deriv_mul measurableSet_Ioi
    (fun r (h : 0 < r) => (((hasDerivAt_pow 2 r).const_add (t ^ 2)).sqrt (by positivity)).hasDerivWithinAt)]
  --> ⊢ ∫⁻ (s : ℝ) in Ioi 0, ENNReal.ofReal (s ^ 1) * ∫⁻ (w : ↑(Metric.sphere 0 1)), F √(t ^ 2 + ‖s • ↑w‖ ^ 2) ∂volume.toSphere = ∫⁻ (x : ℝ) in Ioi 0, ENNReal.ofReal |↑2 * x ^ (2 - 1) / (2 * √(t ^ 2 + x ^ 2))| * (ENNReal.ofReal (√(t ^ 2 + x ^ 2) * (2 * π)) * F √(t ^ 2 + x ^ 2))
  · refine setLIntegral_congr_fun measurableSet_Ioi fun r (h : 0 < r) => ?_
    --> r : ℝ;  h : 0 < r
    --> ⊢ ENNReal.ofReal (r ^ 1) * ∫⁻ (w : ↑(Metric.sphere 0 1)), F √(t ^ 2 + ‖r • ↑w‖ ^ 2) ∂volume.toSphere = ENNReal.ofReal |↑2 * r ^ (2 - 1) / (2 * √(t ^ 2 + r ^ 2))| * (ENNReal.ofReal (√(t ^ 2 + r ^ 2) * (2 * π)) * F √(t ^ 2 + r ^ 2))
    rw [← mul_assoc, ← ENNReal.ofReal_mul (abs_nonneg _), abs_of_nonneg (by positivity)]
    --> ⊢ … = ENNReal.ofReal (… * (√(t ^ 2 + r ^ 2) * (2 * π))) * F √(t ^ 2 + r ^ 2)
    have : ((2:ℕ) * r ^ (2 - 1) / (2 * √(t ^ 2 + r ^ 2)) * (√(t ^ 2 + r ^ 2) * (2 * π))) = r * (2 * π) := by
      have : 0 < √(t ^ 2 + r ^ 2) := by positivity
      norm_num; /-> ⊢ 2 * r / (2 * √(t ^ 2 + r ^ 2)) * (√(t ^ 2 + r ^ 2) * (2 * π)) = r * (2 * π) -/ field_simp
    rw [this, ENNReal.ofReal_mul h.le]; simp [norm_smul]; /-> ⊢ ENNReal.ofReal r * (F √(t ^ 2 + r ^ 2) * (2 * ENNReal.ofReal π)) = ENNReal.ofReal r * (2 * ENNReal.ofReal π) * F √(t ^ 2 + r ^ 2) -/ ring
  --> ⊢ InjOn (fun y => √(t ^ 2 + y ^ 2)) (Ioi 0)
  · refine StrictMonoOn.injOn fun a (ha : 0 < a) b _ h => ?_
    --> a : ℝ;  ha : 0 < a;  b : ℝ;  x✝ : b ∈ Ioi 0;  h : a < b  ⊢ √(t ^ 2 + a ^ 2) < √(t ^ 2 + b ^ 2)
    beta_reduce; gcongr
lemma cyl (F : ℝ → ℝ → ℝ≥0∞) (hF : Measurable (Function.uncurry F)) :
    ∫⁻ z : Space, F ‖z‖ (z 0) = ∫⁻ s in Ioi (0:ℝ), ENNReal.ofReal (s * (2 * π)) * ∫⁻ t in Ioo (-s) s, F s t := by
  have : ∫⁻ z : Space, F ‖z‖ (z 0) = ∫⁻ t, ∫⁻ s, if |t| < s then ENNReal.ofReal (s * (2 * π)) * F s t else 0 := by
    rw [← (PiLp.volume_preserving_toLp (Fin 3)).lintegral_comp (by fun_prop), ← (volume_preserving_piFinSuccAbove (fun _ : Fin 3 => ℝ) 0).symm.lintegral_comp (by fun_prop), Measure.volume_eq_prod, lintegral_prod _ (Measurable.aemeasurable (by fun_prop))]
    --> ⊢ ∫⁻ (x : ℝ) (y : Fin 2 → ℝ), F ‖WithLp.toLp 2 ((MeasurableEquiv.piFinSuccAbove (fun x => ℝ) 0).symm (x, y))‖ ((WithLp.toLp 2 ((MeasurableEquiv.piFinSuccAbove (fun x => ℝ) 0).symm (x, y))).ofLp 0) = …
    congr; ext t
    --> t : ℝ
    --> ⊢ ∫⁻ (y : Fin 2 → ℝ), F ‖WithLp.toLp 2 (… (t, y))‖ ((WithLp.toLp 2 (… (t, y))).ofLp 0) = ∫⁻ (s : ℝ), …
    have := plane t (F · t) (by fun_prop)
    --> this : ∫⁻ (w : EuclideanSpace ℝ (Fin 2)), F (√(t ^ 2 + ‖w‖ ^ 2)) t = ∫⁻ (s : ℝ) in Ioi |t|, ENNReal.ofReal (s * (2 * π)) * F s t
    rw [← (PiLp.volume_preserving_toLp (Fin 2)).lintegral_comp (by fun_prop), ← lintegral_indicator measurableSet_Ioi] at this
    --> this : ∫⁻ (a : Fin 2 → ℝ), F (√(t ^ 2 + ‖WithLp.toLp 2 a‖ ^ 2)) t ∂volume = ∫⁻ (a : ℝ), (Ioi |t|).indicator (fun s => …) a
    refine (lintegral_congr fun _ => ?_).trans (this.trans (lintegral_congr fun _ => ?_))
    --> x✝ : Fin 2 → ℝ
    --> ⊢ F ‖WithLp.toLp 2 (… (t, x✝))‖ ((WithLp.toLp 2 (… (t, x✝))).ofLp 0) = F (√(t ^ 2 + ‖WithLp.toLp 2 x✝‖ ^ 2)) t
    · rw [EuclideanSpace.norm_sq_eq, EuclideanSpace.norm_eq, Fin.sum_univ_succ]; /-> ⊢ F (√(‖… 0‖ ^ 2 + ∑ i, ‖(WithLp.toLp 2 ((MeasurableEquiv.piFinSuccAbove (fun x => ℝ) 0).symm (t, x✝))).ofLp i.succ‖ ^ 2)) ((WithLp.toLp 2 ((MeasurableEquiv.piFinSuccAbove (fun x => ℝ) 0).symm (t, x✝))).ofLp 0) = F (√(t ^ 2 + ∑ i, ‖(WithLp.toLp 2 x✝).ofLp i‖ ^ 2)) t -/ simp [-Fin.sum_univ_two]
    --> ⊢ (Ioi |t|).indicator (fun s => …) x✝ = if |t| < x✝ then ENNReal.ofReal (x✝ * (2 * π)) * F x✝ t else 0
    · simp [indicator]
  rw [this, lintegral_lintegral_swap (Measurable.aemeasurable (Measurable.ite (measurableSet_lt (by fun_prop) (by fun_prop)) (by fun_prop) (by fun_prop))), ← lintegral_indicator measurableSet_Ioi]
  --> ⊢ (∫⁻ (y : ℝ) (x : ℝ), if |x| < y then ENNReal.ofReal (y * (2 * π)) * F y x else 0) = ∫⁻ (a : ℝ), (Ioi 0).indicator (fun s => …) a
  congr; ext s
  --> s : ℝ
  --> ⊢ (∫⁻ (x : ℝ), if |x| < s then ENNReal.ofReal (s * (2 * π)) * F s x else 0) = (Ioi 0).indicator … s
  by_cases h : s ∈ Ioi 0
  --> h : s ∈ Ioi 0
  · rw [indicator_of_mem h, ← lintegral_const_mul _ (by fun_prop), ← lintegral_indicator measurableSet_Ioo]; /-> ⊢ … = ∫⁻ (a : ℝ), (Ioo (-s) s).indicator (fun a => ENNReal.ofReal (s * (2 * π)) * F s a) a -/ simp [indicator, abs_lt]
  --> h : s ∉ Ioi 0
  · have : ∀ t : ℝ, ¬ |t| < s := fun t k => h ((abs_nonneg t).trans_lt k)
    simp [indicator_of_notMem h, this]
lemma archi (u : Space) (hu : ‖u‖ = 1) (g : ℝ → ℝ≥0∞) (hg : Measurable g) :
    2 * ∫⁻ w, g (inner ℝ u w.1) ∂sp = ∫⁻ t in Ioo (-1) 1, g t := by
  obtain ⟨b, hb⟩ := Orthonormal.exists_orthonormalBasis_extension_of_card_eq (𝕜 := ℝ) (ι := Fin 3) (v := fun _ => u) (s := {0}) (by simp) (by simp [hu])
  --> b : OrthonormalBasis (Fin 3) ℝ Space;  hb : ∀ i ∈ {0}, b i = u
  let c : ℝ → ℝ≥0∞ := (Iio 1).indicator 1
  have hc : Measurable c := measurable_one.indicator measurableSet_Iio
  have v : ∫⁻ s in Ioi (0:ℝ), ENNReal.ofReal (s ^ 2 * (4 * π)) * c s = volume (Metric.ball (0:Space) 1) := by
    rw [← lintegral_indicator_one measurableSet_ball, polar _ (measurable_one.indicator measurableSet_ball)]
    --> ⊢ … = ∫⁻ (s : ℝ) in Ioi 0, ENNReal.ofReal (s ^ 2 * (4 * π)) * ∫⁻ (w : ↑Sph), (Metric.ball 0 1).indicator 1 (s • ↑w) ∂sp
    refine setLIntegral_congr_fun measurableSet_Ioi fun s (h : 0 < s) => ?_
    --> s : ℝ;  h : 0 < s
    --> ⊢ ENNReal.ofReal (s ^ 2 * (4 * π)) * c s = ENNReal.ofReal (s ^ 2 * (4 * π)) * ∫⁻ (w : ↑Sph), (Metric.ball 0 1).indicator 1 (s • ↑w) ∂sp
    simp [c, indicator, norm_smul, abs_of_pos h]
  have h := b.measurePreserving_repr.lintegral_comp (f := fun z => 2 * c ‖z‖ * g (z 0 / ‖z‖)) (by fun_prop)
  --> h : ∫⁻ (a : Space), 2 * c ‖b.repr a‖ * g ((b.repr a).ofLp 0 / ‖b.repr a‖) = ∫⁻ (b : EuclideanSpace ℝ (Fin 3)), 2 * c ‖b‖ * g (b.ofLp 0 / ‖b‖)
  rw [cyl (fun s t => 2 * c s * g (t / s)) (by fun_prop)] at h
  --> h : … = ∫⁻ (s : ℝ) in Ioi 0, ENNReal.ofReal (s * (2 * π)) * ∫⁻ (t : ℝ) in Ioo (-s) s, 2 * c s * g (t / s)
  simp only [LinearIsometryEquiv.norm_map, b.repr_apply_apply, hb 0 rfl] at h
  --> h : ∫⁻ (a : Space), 2 * c ‖a‖ * g (inner ℝ u a / ‖a‖) = …
  rw [polar _ (by fun_prop)] at h
  --> h : ∫⁻ (s : ℝ) in Ioi 0, ENNReal.ofReal (s ^ 2 * (4 * π)) * ∫⁻ (w : ↑Sph), 2 * c ‖s • ↑w‖ * g (inner ℝ u (s • ↑w) / ‖s • ↑w‖) ∂sp = …
  rw [← ENNReal.mul_right_inj (Metric.measure_ball_pos volume (0:Space) one_pos).ne' measure_ball_lt_top.ne, ← v, ← lintegral_mul_const _ (by fun_prop), ← lintegral_mul_const _ (by fun_prop)]
  --> ⊢ ∫⁻ (a : ℝ) in Ioi 0, ENNReal.ofReal (a ^ 2 * (4 * π)) * c a * (2 * ∫⁻ (w : ↑Sph), g (inner ℝ u ↑w) ∂sp) = ∫⁻ (a : ℝ) in Ioi 0, ENNReal.ofReal (a ^ 2 * (4 * π)) * c a * ∫⁻ (t : ℝ) in Ioo (-1) 1, g t
  convert h using 1 <;> refine setLIntegral_congr_fun measurableSet_Ioi fun s (h : 0 < s) => ?_
  --> s : ℝ;  h : 0 < s
  --> ⊢ ENNReal.ofReal (s ^ 2 * (4 * π)) * c s * … = ENNReal.ofReal (s ^ 2 * (4 * π)) * ∫⁻ (w : ↑Sph), 2 * c ‖s • ↑w‖ * g (inner ℝ u (s • ↑w) / ‖s • ↑w‖) ∂sp
  · simp [norm_smul, abs_of_pos h, inner_smul_right, h.ne']
    --> ⊢ … = ENNReal.ofReal (s ^ 2 * (4 * π)) * ∫⁻ (w : ↑Sph), 2 * c s * g (inner ℝ u ↑w) ∂sp
    rw [lintegral_const_mul _ (by fun_prop)]; /-> ⊢ … = ENNReal.ofReal (s ^ 2 * (4 * π)) * (2 * c s * ∫⁻ (a : ↑Sph), g (inner ℝ u ↑a) ∂sp) -/ ring
  --> s : ℝ;  h : 0 < s
  --> ⊢ ENNReal.ofReal (s ^ 2 * (4 * π)) * c s * ∫⁻ (t : ℝ) in Ioo (-1) 1, g t = ENNReal.ofReal (s * (2 * π)) * ∫⁻ (t : ℝ) in Ioo (-s) s, 2 * c s * g (t / s)
  · have : Ioo (-s) s = (s * ·) '' Ioo (-1) 1 := by simp [image_mul_left_Ioo h]
    rw [this, lintegral_image_eq_lintegral_abs_deriv_mul measurableSet_Ioo (fun r _ => (hasDerivAt_const_mul s).hasDerivWithinAt) (mul_right_injective₀ h.ne').injOn]
    --> ⊢ … = ENNReal.ofReal (s * (2 * π)) * ∫⁻ (x : ℝ) in Ioo (-1) 1, ENNReal.ofReal |s| * (2 * c s * g (s * x / s))
    simp [abs_of_pos h, h.ne', ENNReal.ofReal_mul, h.le]
    --> ⊢ ENNReal.ofReal s ^ 2 * (4 * ENNReal.ofReal π) * c s * ∫⁻ (t : ℝ) in Ioo (-1) 1, g t = ENNReal.ofReal s * (2 * ENNReal.ofReal π) * ∫⁻ (x : ℝ) in Ioo (-1) 1, ENNReal.ofReal s * (2 * c s * g x)
    rw [lintegral_const_mul _ (by fun_prop), lintegral_const_mul _ hg]; /-> ⊢ … = … * (ENNReal.ofReal s * (2 * c s * ∫⁻ (a : ℝ) in Ioo (-1) 1, g a ∂volume)) -/ ring
def cb (z : Space) : ℝ := 1 / ‖z‖
@[fun_prop] lemma cb_m : Measurable cb := by unfold cb; fun_prop
lemma cb_nn (z : Space) : 0 ≤ cb z := by unfold cb; positivity
lemma cb_rev (x y : Space) : cb (x - y) = cb (y - x) := by rw [cb, cb, norm_sub_rev]
lemma newton0 (x : Space) {R : ℝ} (hR : 0 < R) : ∫⁻ w, ENNReal.ofReal (cb (x - R • w.1)) ∂sp = ENNReal.ofReal (1 / max ‖x‖ R) := by
  by_cases h : x = 0
  --> h : x = 0
  · simp [h, cb, norm_smul, abs_of_pos hR, hR.le]
  --> h : ¬x = 0
  have ha := norm_pos_iff.2 h
  --> ha : 0 < ‖x‖
  have k := archi (‖x‖⁻¹ • x) (by simp [norm_smul, h]) (fun t => ENNReal.ofReal (1 / √(‖x‖ ^ 2 + R ^ 2 - 2 * ‖x‖ * R * t))) (by fun_prop)
  --> k : 2 * ∫⁻ (w : ↑Sph), ENNReal.ofReal (1 / √(‖x‖ ^ 2 + R ^ 2 - 2 * ‖x‖ * R * inner ℝ (‖x‖⁻¹ • x) ↑w)) ∂sp = ∫⁻ (t : ℝ) in Ioo (-1) 1, ENNReal.ofReal (1 / √(‖x‖ ^ 2 + R ^ 2 - 2 * ‖x‖ * R * t))
  have : ∀ w : Sph, cb (x - R • w.1) = 1 / √(‖x‖ ^ 2 + R ^ 2 - 2 * ‖x‖ * R * inner ℝ (‖x‖⁻¹ • x) w.1) := fun w => by
    --> w : ↑Sph  ⊢ cb (x - R • ↑w) = 1 / √(‖x‖ ^ 2 + R ^ 2 - 2 * ‖x‖ * R * inner ℝ (‖x‖⁻¹ • x) ↑w)
    rw [cb, ← sqrt_sq (norm_nonneg (x - _)), norm_sub_sq_real]; congr 2
    --> ⊢ ‖x‖ ^ 2 - 2 * inner ℝ x (R • ↑w) + ‖R • ↑w‖ ^ 2 = ‖x‖ ^ 2 + R ^ 2 - 2 * ‖x‖ * R * inner ℝ (‖x‖⁻¹ • x) ↑w
    simp [norm_smul, inner_smul_left, inner_smul_right]; field_simp; /-> ⊢ ‖x‖ ^ 2 - 2 * R * inner ℝ x ↑w + R ^ 2 = ‖x‖ ^ 2 + R ^ 2 - 2 * R * inner ℝ x ↑w -/ ring
  simp only [this]
  --> ⊢ ∫⁻ (w : ↑Sph), ENNReal.ofReal (1 / √(‖x‖ ^ 2 + R ^ 2 - 2 * ‖x‖ * R * inner ℝ (‖x‖⁻¹ • x) ↑w)) ∂sp = ENNReal.ofReal (1 / max ‖x‖ R)
  rw [← ENNReal.mul_right_inj (a := 2) (by simp) (by simp), k]
  --> ⊢ ∫⁻ (t : ℝ) in Ioo (-1) 1, ENNReal.ofReal (1 / √(‖x‖ ^ 2 + R ^ 2 - 2 * ‖x‖ * R * t)) = 2 * ENNReal.ofReal (1 / max ‖x‖ R)
  clear k this; generalize ‖x‖ = a at *
  --> a : ℝ;  ha : 0 < a
  --> ⊢ ∫⁻ (t : ℝ) in Ioo (-1) 1, ENNReal.ofReal (1 / √(a ^ 2 + R ^ 2 - 2 * a * R * t)) = 2 * ENNReal.ofReal (1 / max a R)
  have d : ∀ t ∈ Ioo (-1:ℝ) 1, HasDerivAt (fun t => √(a ^ 2 + R ^ 2 - 2 * a * R * t) / -(a * R)) (1 / √(a ^ 2 + R ^ 2 - 2 * a * R * t)) t := fun t ht => by
    --> t : ℝ;  ht : t ∈ Ioo (-1) 1
    --> ⊢ HasDerivAt (fun t => √(a ^ 2 + R ^ 2 - 2 * a * R * t) / -(a * R)) (1 / √(a ^ 2 + R ^ 2 - 2 * a * R * t)) t
    refine ((((hasDerivAt_const_mul _).const_sub _).sqrt ?_).div_const _).congr_deriv (by field_simp)
    --> ⊢ a ^ 2 + R ^ 2 - 2 * a * R * t ≠ 0
    nlinarith [sq_nonneg (a - R), mul_pos ha hR, ht.2]
  have I := intervalIntegral.integrableOn_deriv_of_nonneg (by fun_prop) d (fun _ _ => by positivity)
  --> I : IntegrableOn (fun x => 1 / √(a ^ 2 + R ^ 2 - 2 * a * R * x)) (Ioc (-1) 1) volume
  rw [restrict_Ioo_eq_restrict_Ioc, ← ofReal_integral_eq_lintegral_ofReal I (.of_forall fun _ => by dsimp; positivity), ← intervalIntegral.integral_of_le (by simp),
    intervalIntegral.integral_eq_sub_of_hasDerivAt_of_le (by simp) (by fun_prop) d ((intervalIntegrable_iff_integrableOn_Ioc_of_le (by simp)).2 I),
    ← ENNReal.ofReal_ofNat 2, ← ENNReal.ofReal_mul (by simp), show a ^ 2 + R ^ 2 - 2 * a * R * 1 = (a - R) ^ 2 by ring, show a ^ 2 + R ^ 2 - 2 * a * R * -1 = (a + R) ^ 2 by ring, sqrt_sq_eq_abs, sqrt_sq (by positivity)]
  --> ⊢ ENNReal.ofReal (|a - R| / -(a * R) - (a + R) / -(a * R)) = ENNReal.ofReal (OfNat.ofNat 2 * (1 / max a R))
  congr 1
  --> ⊢ |a - R| / -(a * R) - (a + R) / -(a * R) = OfNat.ofNat 2 * (1 / max a R)
  rcases le_total a R with h | h
  --> h : a ≤ R
  · rw [max_eq_right h, abs_of_nonpos (by linarith)]; field_simp; /-> ⊢ a - R - -(a + R) = a * OfNat.ofNat 2 -/ ring
  --> h : R ≤ a
  · rw [max_eq_left h, abs_of_nonneg (by linarith)]; field_simp; /-> ⊢ -(a - R) - -(a + R) = R * OfNat.ofNat 2 -/ ring
def cut (a : ℝ) (f : ℝ → ℝ) (r : ℝ) : ℝ := if r < a then f r else 0
lemma cut_m {a : ℝ} {f : ℝ → ℝ} (hf : Measurable f) : Measurable (cut a f) := Measurable.ite measurableSet_Iio hf measurable_const
def KR (R : ℝ) : ℝ → ℝ := cut R fun r => 1 / r - 1 / R
lemma KR_eq (R r : ℝ) : 1 / max r R = 1 / r - KR R r := by unfold KR cut; split_ifs with h; simp [h.le]; /-> h : ¬r < R  ⊢ 1 / max r R = 1 / r - 0 -/ simp [not_lt.1 h]
lemma newton1 (x : Space) {R : ℝ} (hR : 0 < R) : ∫ w, cb (x - R • w.1) ∂sp = 1 / max ‖x‖ R := by
  rw [integral_eq_lintegral_of_nonneg_ae (.of_forall fun _ => cb_nn _) (Measurable.aestronglyMeasurable (by fun_prop)), newton0 x hR, ENNReal.toReal_ofReal (by positivity)]
/-- `f` has the integral `a`. -/
def HI {α : Type} [MeasurableSpace α] (ν : Measure α) (f : α → ℝ) (a : ℝ) : Prop := Integrable f ν ∧ ∫ x, f x ∂ν = a
section
variable {α : Type} [MeasurableSpace α] {ν : Measure α} {f g : α → ℝ} {a b : ℝ}
lemma HI.of (h : Integrable f ν) : HI ν f (∫ x, f x ∂ν) := ⟨h, rfl⟩
lemma HI.add (h : HI ν f a) (k : HI ν g b) : HI ν (fun x => f x + g x) (a + b) := ⟨h.1.add k.1, by rw [integral_add h.1 k.1, h.2, k.2]⟩
lemma HI.sub (h : HI ν f a) (k : HI ν g b) : HI ν (fun x => f x - g x) (a - b) := ⟨h.1.sub k.1, by rw [integral_sub h.1 k.1, h.2, k.2]⟩
lemma HI.cmul (h : HI ν f a) (c : ℝ) : HI ν (fun x => c * f x) (c * a) := ⟨h.1.const_mul c, by rw [integral_const_mul, h.2]⟩
lemma HI.const [IsProbabilityMeasure ν] (c : ℝ) : HI ν (fun _ => c) c := by simp [HI]
lemma HI.to (h : HI ν f a) (e : ∀ x, f x = g x) (k : a = b) : HI ν g b := by rwa [← funext e, ← k]
lemma HI.le (h : HI ν f a) (k : HI ν g b) (l : ∀ᵐ x ∂ν, f x ≤ g x) : a ≤ b := h.2 ▸ k.2 ▸ integral_mono_ae h.1 k.1 l
lemma HI.sum {ι : Type} (s : Finset ι) {f : ι → α → ℝ} {a : ι → ℝ} (h : ∀ i, HI ν (f i) (a i)) : HI ν (fun x => ∑ i ∈ s, f i x) (∑ i ∈ s, a i) := …  -- left out, as it's much like another proof
end
lemma HI.shift {f : Space → ℝ} {a : ℝ} (h : HI volume f a) (y : Space) : HI volume (fun z => f (z - y)) a :=
  ⟨h.1.comp_sub_right y, by rw [integral_sub_right_eq_self, h.2]⟩
lemma newton (x : Space) {R : ℝ} (hR : 0 < R) : HI sp (fun w => cb (x - R • w.1)) (cb x - KR R ‖x‖) :=
  ⟨.of_integral_ne_zero (by rw [newton1 x hR]; positivity), by rw [newton1 x hR, KR_eq, cb]⟩
lemma cut_1d {a : ℝ} (ha : 0 ≤ a) (h : ℝ → ℝ) : ∫ s in Ioi 0, (Iio a).indicator h s = ∫ s in 0..a, h s := by
  rw [setIntegral_indicator measurableSet_Iio, intervalIntegral.integral_of_le ha, integral_Ioc_eq_integral_Ioo]; /-> ⊢ ∫ (x : ℝ) in Ioi 0 ∩ Iio a, h x = ∫ (t : ℝ) in Ioo 0 a, h t ∂volume -/ rfl
lemma int_cut {a : ℝ} (ha : 0 ≤ a) (f h : ℝ → ℝ) (hh : Continuous h) (e : ∀ s, 0 < s → s < a → s ^ 2 * f s = h s) (y : Space) :
    HI volume (fun z => cut a f ‖z - y‖) (4 * π * ∫ s in 0..a, h s) := by
  have : EqOn (fun s : ℝ => s ^ (Module.finrank ℝ Space - 1) • cut a f s) ((Iio a).indicator h) (Ioi 0) := fun s hs => by
    --> s : ℝ;  hs : s ∈ Ioi 0
    --> ⊢ (fun s => s ^ (Module.finrank ℝ Space - 1) • cut a f s) s = (Iio a).indicator h s
    by_cases k : s < a <;> simp [cut, indicator, k, e s hs]
  refine HI.shift (f := fun z => cut a f ‖z‖) ⟨?_, ?_⟩ y
  --> ⊢ Integrable (fun z => cut a f ‖z‖) volume
  · rw [integrable_fun_norm_addHaar, integrableOn_congr_fun this measurableSet_Ioi, integrableOn_indicator_iff measurableSet_Iio]
    --> ⊢ IntegrableOn h (Iio a ∩ Ioi 0) volume
    exact hh.integrableOn_Icc.mono_set fun x h => ⟨le_of_lt h.2, le_of_lt h.1⟩
  --> ⊢ ∫ (x : Space), (fun z => cut a f ‖z‖) x = 4 * π * ∫ (s : ℝ) in 0..a, h s
  · rw [integral_fun_norm_addHaar, setIntegral_congr_fun measurableSet_Ioi this, cut_1d ha]
    --> ⊢ Module.finrank ℝ Space • volume.real (Metric.ball 0 1) • ∫ (s : ℝ) in 0..a, h s = 4 * π * ∫ (s : ℝ) in 0..a, h s
    simp [Measure.real]; rw [ENNReal.toReal_ofReal (by positivity)]; /-> ⊢ 3 * (π * 4 / 3 * ∫ (s : ℝ) in 0..a, h s) = 4 * π * ∫ (s : ℝ) in 0..a, h s -/ ring
lemma KR_int {R : ℝ} (hR : 0 < R) (y : Space) : HI volume (fun z => KR R ‖z - y‖) (4 * π * R ^ 2 / 6) := by
  refine (int_cut hR.le _ (fun s => s - s ^ 2 / R) (by fun_prop) (fun s _ _ => ?_) y).to (fun _ => rfl) ?_
  --> s : ℝ;  x✝¹ : 0 < s;  x✝ : s < R  ⊢ s ^ 2 * (1 / s - 1 / R) = s - s ^ 2 / R
  · field_simp
  --> ⊢ 4 * π * ∫ (s : ℝ) in 0..R, s - s ^ 2 / R = 4 * π * R ^ 2 / 6
  · rw [intervalIntegral.integral_sub (by simp) (by simp)]; simp; field_simp; /-> ⊢ (2 + 1 - 2) * 6 = 2 * (2 + 1) -/ ring
lemma ae_pos (y : Space) : ∀ᵐ z : Space, 0 < ‖z - y‖ := by
  filter_upwards [Measure.ae_ne volume y] with z h; simpa [sub_eq_zero]
lemma KR_nn {R r : ℝ} (h : 0 < r) : 0 ≤ KR R r := by
  unfold KR cut; split_ifs; (rw [sub_nonneg]; gcongr); /-> h✝ : ¬r < R  ⊢ 0 ≤ 0 -/ rfl
structure Den (β : Space → ℝ) : Prop where
  m : Measurable β
  i : Integrable β
  b : ∃ C, ∀ x, ‖β x‖ ≤ C
variable {β γ : Space → ℝ}
lemma Den.add (h : Den β) (k : Den γ) : Den (fun x => β x + γ x) := ⟨h.m.add k.m, h.i.add k.i, _, fun x => norm_add_le_of_le (h.b.choose_spec x) (k.b.choose_spec x)⟩
lemma Den.sub (h : Den β) (k : Den γ) : Den (fun x => β x - γ x) := ⟨h.m.sub k.m, h.i.sub k.i, _, fun x => norm_sub_le_of_le (h.b.choose_spec x) (k.b.choose_spec x)⟩
lemma Den.zero : Den (fun _ => 0) := ⟨by simp, by simp, 0, by simp⟩
lemma Den.mul (h : Den β) (k : Integrable γ) : Integrable (fun x => β x * γ x) := k.bdd_mul h.i.1 (.of_forall h.b.choose_spec)
lemma Den.bound (h : Den β) : ∃ C, ∀ x, Integrable (fun t => β t * cb (t - x)) ∧ ∫ t, ‖β t * cb (t - x)‖ ≤ C := by
  obtain ⟨C, hC⟩ := h.b
  --> C : ℝ;  hC : ∀ (x : Space), ‖β x‖ ≤ C
  have k := fun x => (HI.of h.i.norm).add ((KR_int one_pos x).cmul C)
  --> k : ∀ (x : Space), HI volume (fun x_1 => ‖β x_1‖ + C * KR 1 ‖x_1 - x‖) ((∫ (x : Space), ‖β x‖) + C * (4 * π * 1 ^ 2 / 6))
  have l : ∀ x, ∀ᵐ t, ‖β t * cb (t - x)‖ ≤ ‖β t‖ + C * KR 1 ‖t - x‖ := fun x => by
    --> x : Space  ⊢ ∀ᵐ (t : Space), ‖β t * cb (t - x)‖ ≤ ‖β t‖ + C * KR 1 ‖t - x‖
    filter_upwards [ae_pos x] with t ht
    --> t : Space;  ht : 0 < ‖t - x‖
    have : 1 / max ‖t - x‖ 1 ≤ 1 := div_le_self zero_le_one (by simp)
    rw [KR_eq] at this
    --> this : 1 / ‖t - x‖ - KR 1 ‖t - x‖ ≤ 1
    rw [norm_mul, norm_of_nonneg (cb_nn _), cb]
    --> ⊢ ‖β t‖ * (1 / ‖t - x‖) ≤ ‖β t‖ + C * KR 1 ‖t - x‖
    nlinarith [KR_nn (R := 1) ht, hC t, norm_nonneg (β t)]
  have := h.m
  --> this : Measurable β
  have i := fun x => (k x).1.mono' (Measurable.aestronglyMeasurable (by fun_prop)) (l x)
  --> i : ∀ (x : Space), Integrable (fun a => β a * cb (a - x)) volume
  exact ⟨_, fun x => ⟨i x, (HI.of (i x).norm).le (k x) (l x)⟩⟩
def pot (β : Space → ℝ) (x : Space) : ℝ := ∫ t, β t * cb (t - x)
lemma Den.hi (h : Den β) (x : Space) : HI volume (fun t => β t * cb (t - x)) (pot β x) := ⟨(h.bound.choose_spec x).1, rfl⟩
lemma Den.pb (h : Den β) : ∃ C, ∀ x, ‖pot β x‖ ≤ C := ⟨_, fun x => (norm_integral_le_integral_norm _).trans (h.bound.choose_spec x).2⟩
lemma Den.pm (h : Den β) : Measurable (pot β) := by
  have := h.m
  --> this : Measurable β
  exact (StronglyMeasurable.integral_prod_right (Measurable.stronglyMeasurable (by fun_prop))).measurable
lemma pot_add (h : Den β) (k : Den γ) (x : Space) : pot (fun x => β x + γ x) x = pot β x + pot γ x :=
  (((h.hi x).add (k.hi x)).to (fun _ => by ring) rfl).2
lemma pot_sub (h : Den β) (k : Den γ) (x : Space) : pot (fun x => β x - γ x) x = pot β x - pot γ x :=
  (((h.hi x).sub (k.hi x)).to (fun _ => by ring) rfl).2
lemma Den.fub (h : Den β) {α : Type} [MeasurableSpace α] {ν : Measure α} [SFinite ν] {g : α → ℝ} (hg : Integrable g ν) (gm : Measurable g) (p : α → Space) (hp : Measurable p) :
    ∫ a, g a * pot β (p a) ∂ν = ∫ t, β t * ∫ a, g a * cb (t - p a) ∂ν := by
  have := h.m
  --> this : Measurable β
  simp only [pot, ← integral_const_mul]
  --> ⊢ ∫ (a : α), ∫ (a_1 : Space), g a * (β a_1 * cb (a_1 - p a)) ∂ν = ∫ (t : Space), ∫ (a : α), β t * (g a * cb (t - p a)) ∂ν
  rw [integral_integral_swap]; /-> ⊢ ∫ (y : Space), ∫ (x : α), g x * (β y * cb (y - p x)) ∂ν = … -/ simp only [mul_left_comm]
  --> ⊢ Integrable (Function.uncurry fun a a_1 => g a * (β a_1 * cb (a_1 - p a))) (ν.prod volume)
  obtain ⟨C, hC⟩ := h.bound
  --> C : ℝ
  --> hC : ∀ (x : Space), Integrable (fun t => β t * cb (t - x)) volume ∧ ∫ (t : Space), ‖β t * cb (t - x)‖ ≤ C
  refine (integrable_prod_iff (Measurable.aestronglyMeasurable (by fun_prop))).2 ⟨.of_forall fun a => (hC (p a)).1.const_mul (g a), ?_⟩
  --> ⊢ Integrable (fun x => ∫ (y : Space), ‖Function.uncurry (fun a a_1 => g a * (β a_1 * cb (a_1 - p a))) (x, y)‖) ν
  refine (hg.norm.mul_const C).mono' (StronglyMeasurable.integral_prod_right (Measurable.stronglyMeasurable (by dsimp; fun_prop))).aestronglyMeasurable (.of_forall fun a => ?_)
  --> a : α
  --> ⊢ ‖∫ (y : Space), ‖Function.uncurry (fun a a_1 => g a * (β a_1 * cb (a_1 - p a))) (a, y)‖‖ ≤ ‖g a‖ * C
  simp only [Function.uncurry, norm_mul (g a), integral_const_mul]
  --> ⊢ ‖‖g a‖ * ∫ (a_1 : Space), ‖β a_1 * cb (a_1 - p a)‖‖ ≤ ‖g a‖ * C
  rw [norm_of_nonneg (by positivity)]; gcongr; /-> ⊢ ∫ (a_1 : Space), ‖β a_1 * cb (a_1 - p a)‖ ≤ C -/ exact (hC _).2
def DD (β γ : Space → ℝ) : ℝ := ∫ x, β x * pot γ x
lemma Den.dd (h : Den β) (k : Den γ) : HI volume (fun x => β x * pot γ x) (DD β γ) :=
  ⟨h.i.mul_bdd k.pm.aestronglyMeasurable (.of_forall k.pb.choose_spec), rfl⟩
lemma DD_symm (h : Den β) (k : Den γ) : DD β γ = DD γ β := by
  rw [DD, k.fub h.i h.m (fun x => x) measurable_id]; /-> ⊢ ∫ (t : Space), γ t * ∫ (a : Space), β a * cb (t - a) = DD γ β -/ simp only [DD, pot, cb_rev]
lemma DD_add {μ} (m : Den μ) (h : Den β) (k : Den γ) : DD μ (fun x => β x + γ x) = DD μ β + DD μ γ :=
  (((m.dd h).add (m.dd k)).to (fun _ => by rw [pot_add h k]; ring) rfl).2
lemma DD_sub {μ} (m : Den μ) (h : Den β) (k : Den γ) : DD μ (fun x => β x - γ x) = DD μ β - DD μ γ :=
  (((m.dd h).sub (m.dd k)).to (fun _ => by rw [pot_sub h k]; ring) rfl).2
lemma newton' (x : Space) {R s : ℝ} (hR : 0 < R) (hs : s = R ∨ s = -R) : HI sp (fun w => cb (x - s • w.1)) (cb x - KR R ‖x‖) := by
  rcases hs with rfl | rfl
  --> hR : 0 < s  ⊢ HI sp (fun w => cb (x - s • ↑w)) (cb x - KR s ‖x‖)
  · exact newton x hR
  --> ⊢ HI sp (fun w => cb (x - -R • ↑w)) (cb x - KR R ‖x‖)
  · exact (newton (-x) hR).to (fun w => by rw [cb_rev]; congr 1; module) (by simp [cb])
lemma Den.avg (h : Den β) (x : Space) {R s : ℝ} (hR : 0 < R) (hs : s = R ∨ s = -R) :
    HI sp (fun w => pot β (x + s • w.1)) (pot β x - ∫ t, β t * KR R ‖t - x‖) := by
  refine ⟨.of_bound (h.pm.comp (by fun_prop)).aestronglyMeasurable _ (.of_forall fun _ => h.pb.choose_spec _), ?_⟩
  --> ⊢ ∫ (x_1 : ↑Sph), (fun w => pot β (x + s • ↑w)) x_1 ∂sp = pot β x - ∫ (t : Space), β t * KR R ‖t - x‖
  have := h.fub (ν := sp) (integrable_const 1) measurable_const (fun w => x + s • w.1) (by fun_prop)
  --> this : ∫ (a : ↑Sph), 1 * pot β (x + s • ↑a) ∂sp = ∫ (t : Space), β t * ∫ (a : ↑Sph), 1 * cb (t - (x + s • ↑a)) ∂sp
  simp only [one_mul, ← sub_sub, (newton' _ hR hs).2, mul_sub] at this
  --> this : ∫ (a : ↑Sph), pot β (x + s • ↑a) ∂sp = ∫ (t : Space), β t * cb (t - x) - β t * KR R ‖t - x‖
  rw [this]; /-> ⊢ ∫ (t : Space), β t * cb (t - x) - β t * KR R ‖t - x‖ = pot β x - ∫ (t : Space), β t * KR R ‖t - x‖ -/ exact ((h.hi x).sub (HI.of (h.mul (KR_int hR x).1))).2
lemma Den.KR_le (h : Den β) (x : Space) {R c : ℝ} (hR : 0 < R) (l : ∀ t, ‖t - x‖ < R → β t ≤ c) : ∫ t, β t * KR R ‖t - x‖ ≤ c * (4 * π * R ^ 2 / 6) := by
  refine (HI.of (h.mul (KR_int hR x).1)).le ((KR_int hR x).cmul c) ((ae_pos x).mono fun t ht => ?_)
  --> t : Space;  ht : 0 < ‖t - x‖  ⊢ β t * KR R ‖t - x‖ ≤ c * KR R ‖t - x‖
  by_cases k : ‖t - x‖ < R
  --> k : ‖t - x‖ < R
  · exact mul_le_mul_of_nonneg_right (l t k) (KR_nn ht)
  --> k : ¬‖t - x‖ < R
  · simp [KR, cut, k]
lemma Den.KR_ge (h : Den β) (x : Space) {R c : ℝ} (hR : 0 < R) (l : ∀ t, ‖t - x‖ < R → c ≤ β t) : c * (4 * π * R ^ 2 / 6) ≤ ∫ t, β t * KR R ‖t - x‖ := by
  refine ((KR_int hR x).cmul c).le (HI.of (h.mul (KR_int hR x).1)) ((ae_pos x).mono fun t ht => ?_)
  --> t : Space;  ht : 0 < ‖t - x‖  ⊢ c * KR R ‖t - x‖ ≤ β t * KR R ‖t - x‖
  by_cases k : ‖t - x‖ < R
  --> k : ‖t - x‖ < R
  · exact mul_le_mul_of_nonneg_right (l t k) (KR_nn ht)
  --> k : ¬‖t - x‖ < R
  · simp [KR, cut, k]
/-- A radial density about `y`. -/
def rd (a : ℝ) (f : ℝ → ℝ) (y z : Space) : ℝ := (4 * π)⁻¹ * cut a f ‖z - y‖
def mom (n : ℕ) (f : ℝ → ℝ) (a : ℝ) : ℝ := ∫ s in 0..a, s ^ n * f s
def ph (a : ℝ) (f : ℝ → ℝ) (r : ℝ) : ℝ := mom 2 f (min r a) / r + (mom 1 f a - mom 1 f (min r a))
def Kf (a : ℝ) (f : ℝ → ℝ) (r : ℝ) : ℝ := mom 2 f a / r - ph a f r
variable {a : ℝ} {f : ℝ → ℝ}
lemma Kf_out {r : ℝ} (h : a ≤ r) : Kf a f r = 0 := by simp [Kf, ph, h]
lemma mom_d (hf : Continuous f) (n : ℕ) (a : ℝ) : HasDerivAt (mom n f) (a ^ n * f a) a :=
  (Continuous.integral_hasStrictDerivAt (f := fun s => s ^ n * f s) (by fun_prop) 0 a).hasDerivAt
@[fun_prop] lemma mom_c (hf : Continuous f) (n : ℕ) : Continuous (mom n f) := continuous_iff_continuousAt.2 fun a => (mom_d hf n a).continuousAt
lemma rd_int (ha : 0 ≤ a) (hf : Continuous f) (y : Space) : HI volume (rd a f y) (mom 2 f a) :=
  ((int_cut ha f (fun s => s ^ 2 * f s) (by fun_prop) (fun _ _ _ => rfl) y).cmul _).to (fun _ => rfl) (inv_mul_cancel_left₀ (by positivity) _)
lemma rd_den (ha : 0 ≤ a) (hf : Continuous f) (y : Space) : Den (rd a f y) := by
  obtain ⟨C, hC⟩ := (LB.cont hf).2 a
  --> C : ℝ;  hC : ∀ (x : ℝ), ‖x‖ ≤ a → ‖f x‖ ≤ C
  refine ⟨((cut_m hf.measurable).comp (by fun_prop)).const_mul _, (rd_int ha hf y).1, _, fun x => norm_mul_le_of_le le_rfl (r₂ := max C 0) ?_⟩
  --> x : Space  ⊢ ‖cut a f ‖x - y‖‖ ≤ max C 0
  unfold cut; split_ifs with h
  --> h : ‖x - y‖ < a  ⊢ ‖f ‖x - y‖‖ ≤ max C 0
  · exact le_max_of_le_left (hC _ (by simpa using h.le))
  --> h : ¬‖x - y‖ < a  ⊢ ‖0‖ ≤ max C 0
  · simp
lemma Kf_int (ha : 0 ≤ a) (hf : Continuous f) (y : Space) : HI volume (fun z => Kf a f ‖z - y‖) (4 * π * (mom 4 f a / 6)) := by
  refine (int_cut ha (Kf a f) (fun r => r * (mom 2 f a - mom 2 f r) - r ^ 2 * (mom 1 f a - mom 1 f r)) (by fun_prop) (fun s _ h => ?_) y).to (fun z => ?_) ?_
  --> s : ℝ;  x✝ : 0 < s;  h : s < a
  --> ⊢ s ^ 2 * Kf a f s = s * (mom 2 f a - mom 2 f s) - s ^ 2 * (mom 1 f a - mom 1 f s)
  · simp [Kf, ph, h.le]; field_simp; /-> ⊢ mom 2 f a - (mom 2 f s + s * (mom 1 f a - mom 1 f s)) = mom 2 f a - mom 2 f s - s * (mom 1 f a - mom 1 f s) -/ ring
  --> z : Space  ⊢ cut a (Kf a f) ‖z - y‖ = Kf a f ‖z - y‖
  · unfold cut; split_ifs with h; rfl; /-> h : ¬‖z - y‖ < a  ⊢ 0 = Kf a f ‖z - y‖ -/ rw [Kf_out (not_lt.1 h)]
  --> ⊢ 4 * π * ∫ (s : ℝ) in 0..a, s * (mom 2 f a - mom 2 f s) - s ^ 2 * (mom 1 f a - mom 1 f s) = 4 * π * (mom 4 f a / 6)
  rw [intervalIntegral.integral_eq_sub_of_hasDerivAt (fun r _ => (((((hasDerivAt_pow 2 r).div_const 2).mul ((mom_d hf 2 r).const_sub (mom 2 f a))).sub
    (((hasDerivAt_pow 3 r).div_const 3).mul ((mom_d hf 1 r).const_sub (mom 1 f a)))).add ((mom_d hf 4 r).div_const 6)).congr_deriv (by norm_num; ring)) (Continuous.intervalIntegrable (by fun_prop) _ _)]
  --> ⊢ 4 * π * (((((fun x => x ^ 2 / 2) * fun x => mom 2 f a - mom 2 f x) - (fun x => x ^ 3 / 3) * fun x => mom 1 f a - mom 1 f x) + fun x => mom 4 f x / 6) a - ((((fun x => x ^ 2 / 2) * fun x => mom 2 f a - mom 2 f x) - (fun x => x ^ 3 / 3) * fun x => mom 1 f a - mom 1 f x) + fun x => mom 4 f x / 6) 0) = 4 * π * (mom 4 f a / 6)
  simp [mom]
lemma rd_pot0 (ha : 0 ≤ a) (hf : Continuous f) (h0 : ∀ s, 0 ≤ f s) (y x : Space) : pot (rd a f y) x = ph a f ‖x - y‖ := by
  rw [pot, ← integral_add_right_eq_self _ y]
  --> ⊢ ∫ (x_1 : Space), rd a f y (x_1 + y) * cb (x_1 + y - x) ∂volume = ph a f ‖x - y‖
  simp only [rd, add_sub_cancel_right, cb_rev _ x, sub_add_eq_sub_sub_swap]
  --> ⊢ ∫ (x_1 : Space), (4 * π)⁻¹ * cut a f ‖x_1‖ * cb (x - y - x_1) ∂volume = ph a f ‖x - y‖
  generalize x - y = x
  --> ⊢ ∫ (x_1 : Space), (4 * π)⁻¹ * cut a f ‖x_1‖ * cb (x - x_1) ∂volume = ph a f ‖x‖
  have m := cut_m (a := a) hf.measurable
  --> m : Measurable (cut a f)
  have c0 : ∀ s, 0 ≤ cut a f s := fun s => by unfold cut; /-> s : ℝ  ⊢ 0 ≤ if s < a then f s else 0 -/ split_ifs <;> simp [h0]
  trans ∫ s in Ioi 0, s ^ 2 * cut a f s / max ‖x‖ s
  --> ⊢ … = ∫ (s : ℝ) in Ioi 0, s ^ 2 * cut a f s / max ‖x‖ s
  · rw [integral_eq_lintegral_of_nonneg_ae (.of_forall fun z => by have := c0 ‖z‖; dsimp [cb]; positivity) (Measurable.aestronglyMeasurable (by fun_prop)),
      integral_eq_lintegral_of_nonneg_ae (.of_forall fun z => by have := c0 z; dsimp; positivity) (Measurable.aestronglyMeasurable (by fun_prop)), polar _ (by fun_prop)]
    --> ⊢ (∫⁻ (s : ℝ) in Ioi 0, ENNReal.ofReal (s ^ 2 * (4 * π)) * ∫⁻ (w : ↑Sph), ENNReal.ofReal ((4 * π)⁻¹ * cut a f ‖s • ↑w‖ * cb (x - s • ↑w)) ∂sp).toReal = (∫⁻ (a_1 : ℝ) in Ioi 0, ENNReal.ofReal (a_1 ^ 2 * cut a f a_1 / max ‖x‖ a_1)).toReal
    congr 1
    --> ⊢ ∫⁻ (s : ℝ) in Ioi 0, … = ∫⁻ (a_1 : ℝ) in Ioi 0, …
    refine setLIntegral_congr_fun measurableSet_Ioi fun s (h : 0 < s) => ?_
    --> s : ℝ;  h : 0 < s  ⊢ … = ENNReal.ofReal (s ^ 2 * cut a f s / max ‖x‖ s)
    have : 0 ≤ (4 * π)⁻¹ * cut a f s := by have := c0 s; /-> this : 0 ≤ cut a f s -/ positivity
    simp only [norm_smul, norm_of_nonneg h.le, norm_eq_of_mem_sphere, mul_one, ENNReal.ofReal_mul this]
    --> ⊢ ENNReal.ofReal (s ^ 2 * (4 * π)) * ∫⁻ (w : ↑Sph), ENNReal.ofReal ((4 * π)⁻¹ * cut a f s) * ENNReal.ofReal (cb (x - s • ↑w)) ∂sp = …
    rw [lintegral_const_mul _ (by fun_prop), newton0 x h, ← ENNReal.ofReal_mul this, ← ENNReal.ofReal_mul (by positivity)]
    --> ⊢ ENNReal.ofReal (s ^ 2 * (4 * π) * ((4 * π)⁻¹ * cut a f s * (1 / max ‖x‖ s))) = …
    congr 1; /-> ⊢ s ^ 2 * (4 * π) * ((4 * π)⁻¹ * cut a f s * (1 / max ‖x‖ s)) = s ^ 2 * cut a f s / max ‖x‖ s -/ field_simp
  --> ⊢ ∫ (s : ℝ) in Ioi 0, s ^ 2 * cut a f s / max ‖x‖ s = ph a f ‖x‖
  have r0 := norm_nonneg x
  --> r0 : 0 ≤ ‖x‖
  generalize ‖x‖ = r at *
  --> r : ℝ;  r0 : 0 ≤ r  ⊢ ∫ (s : ℝ) in Ioi 0, s ^ 2 * cut a f s / max r s = ph a f r
  trans ∫ s in 0..a, s ^ 2 * f s / max r s
  --> ⊢ ∫ (s : ℝ) in Ioi 0, s ^ 2 * cut a f s / max r s = ∫ (s : ℝ) in 0..a, s ^ 2 * f s / max r s
  · rw [← cut_1d ha]; congr; ext s; /-> s : ℝ  ⊢ s ^ 2 * cut a f s / max r s = (Iio a).indicator (fun s => s ^ 2 * f s / max r s) s -/ by_cases h : s < a <;> simp [cut, h]
  --> ⊢ ∫ (s : ℝ) in 0..a, s ^ 2 * f s / max r s = ph a f r
  have e1 : EqOn (fun s => s ^ 2 * f s / max r s) (fun s => s ^ 2 * f s / r) (uIcc 0 (min r a)) := fun s h => by
    --> s : ℝ;  h : s ∈ uIcc 0 (min r a)  ⊢ (fun s => s ^ 2 * f s / max r s) s = (fun s => s ^ 2 * f s / r) s
    rw [uIcc_of_le (le_min r0 ha)] at h; simp at h; /-> h : 0 ≤ s ∧ s ≤ r ∧ s ≤ a -/ simp [h]
  have e2 : EqOn (fun s => s ^ 2 * f s / max r s) (fun s => s ^ 1 * f s) (uIoc (min r a) a) := fun s h => by
    --> s : ℝ;  h : s ∈ uIoc (min r a) a  ⊢ (fun s => s ^ 2 * f s / max r s) s = (fun s => s ^ 1 * f s) s
    rw [uIoc_of_le (by simp)] at h
    --> h : s ∈ Ioc (min r a) a
    dsimp only; rw [max_eq_right (by grind)]; /-> ⊢ s ^ 2 * f s / s = s ^ 1 * f s -/ field_simp
  rw [← intervalIntegral.integral_add_adjacent_intervals (b := min r a) (ContinuousOn.congr (by fun_prop) e1).intervalIntegrable
    ((intervalIntegrable_congr e2).2 (Continuous.intervalIntegrable (by fun_prop) _ _)), intervalIntegral.integral_congr e1, intervalIntegral.integral_congr_ae (.of_forall e2), intervalIntegral.integral_div, ph, mom, mom, mom, intervalIntegral.integral_interval_sub_left]
  --> ⊢ IntervalIntegrable (fun s => s ^ 1 * f s) volume 0 a
  all_goals exact Continuous.intervalIntegrable (by fun_prop) _ _
lemma rd_pot (ha : 0 ≤ a) (hf : Continuous f) (y x : Space) : pot (rd a f y) x = ph a f ‖x - y‖ := by
  obtain ⟨p, q, hp, hq, p0, q0, rfl⟩ : ∃ p q : ℝ → ℝ, Continuous p ∧ Continuous q ∧ (∀ s, 0 ≤ p s) ∧ (∀ s, 0 ≤ q s) ∧ f = p - q :=
    ⟨fun s => |f s|, fun s => |f s| - f s, by fun_prop, by fun_prop, by simp, by simp [le_abs_self], by ext; /-> ⊢ f x✝ = ((fun s => |f s|) - fun s => |f s| - f s) x✝ -/ simp⟩
  --> ⊢ pot (rd a (p - q) y) x = ph a (p - q) ‖x - y‖
  have : rd a (p - q) y = fun z => rd a p y z - rd a q y z := by ext; unfold rd cut; /-> ⊢ ((4 * π)⁻¹ * if ‖x✝ - y‖ < a then (p - q) ‖x✝ - y‖ else 0) = ((4 * π)⁻¹ * if ‖x✝ - y‖ < a then p ‖x✝ - y‖ else 0) - (4 * π)⁻¹ * if ‖x✝ - y‖ < a then q ‖x✝ - y‖ else 0 -/ split_ifs <;> simp [mul_sub]
  have m : ∀ n b, mom n (p - q) b = mom n p b - mom n q b := fun n b => by
    --> n : ℕ;  b : ℝ  ⊢ mom n (p - q) b = mom n p b - mom n q b
    simp only [mom, Pi.sub_apply, mul_sub]; /-> ⊢ ∫ (s : ℝ) in 0..b, s ^ n * p s - s ^ n * q s = (∫ (s : ℝ) in 0..b, s ^ n * p s) - ∫ (s : ℝ) in 0..b, s ^ n * q s -/ apply intervalIntegral.integral_sub <;> exact Continuous.intervalIntegrable (by fun_prop) _ _
  rw [this, pot_sub (rd_den ha hp y) (rd_den ha hq y), rd_pot0 ha hp p0, rd_pot0 ha hq q0]
  --> ⊢ ph a p ‖x - y‖ - ph a q ‖x - y‖ = ph a (p - q) ‖x - y‖
  simp only [ph, m]; /-> ⊢ mom 2 p (min ‖x - y‖ a) / ‖x - y‖ + (mom 1 p a - mom 1 p (min ‖x - y‖ a)) - (mom 2 q (min ‖x - y‖ a) / ‖x - y‖ + (mom 1 q a - mom 1 q (min ‖x - y‖ a))) = (mom 2 p (min ‖x - y‖ a) - mom 2 q (min ‖x - y‖ a)) / ‖x - y‖ + (mom 1 p a - mom 1 q a - (mom 1 p (min ‖x - y‖ a) - mom 1 q (min ‖x - y‖ a))) -/ ring
lemma rd_DD (ha : 0 ≤ a) (hf : Continuous f) (y : Space) (h : Den β) :
    HI volume (fun t => β t * Kf a f ‖t - y‖) (mom 2 f a * pot β y - DD (rd a f y) β) :=
  (((h.hi y).cmul (mom 2 f a)).sub (h.dd (rd_den ha hf y))).to (fun t => by rw [rd_pot ha hf, Kf, cb]; ring) (by rw [DD_symm h (rd_den ha hf y)])
end Pot

/-! Fermions: the balanced spin sector has the lowest energy, and smooth states suffice. -/
section Fermi
abbrev Conf (N : ℕ) := Fin N → Space
variable {N : ℕ} {σ τ : Fin N → Bool} {f g V : Conf N → ℝ} {w : Fin 3 → Space}
instance conf_haar : (volume : Measure (Conf N)).IsAddHaarMeasure := Measure.pi.isAddHaarMeasure _
def e3 (k : Fin 3) : Space := EuclideanSpace.single k 1
def ee (w : Fin 3 → Space) (p : Fin N × Fin 3) : Conf N := Pi.single p.1 (w p.2)
def pm (p : Equiv.Perm (Fin N)) : Conf N ≃L[ℝ] Conf N := (LinearEquiv.funCongrLeft ℝ Space p).toContinuousLinearEquiv
lemma pm_ap (p : Equiv.Perm (Fin N)) (x : Conf N) : pm p x = x ∘ p := rfl
def Anti (σ : Fin N → Bool) (f : Conf N → ℝ) : Prop := ∀ i j, i ≠ j → σ i = σ j → ∀ x, f (x ∘ Equiv.swap i j) = - f x
def Symm (σ : Fin N → Bool) (f : Conf N → ℝ) : Prop := ∀ p : Equiv.Perm (Fin N), (∀ i, σ (p i) = σ i) → ∀ x, f (x ∘ p) = f x
lemma swap_σ {i j : Fin N} (h : σ i = σ j) (k) : σ (Equiv.swap i j k) = σ k := Equiv.apply_swap_eq_self h k
structure Pot (V : Conf N → ℝ) : Prop where
  li : LI V
  sy : ∀ (p : Equiv.Perm (Fin N)) x, V (x ∘ p) = V x
  lo : ∃ c, ∀ x, c ≤ V x
def Pos (V : Conf N → ℝ) : Prop := ∀ σ f, Test f → Anti σ f → 0 ≤ Q (ee e3) V f f
lemma Pot.sub (h : Pot V) (c : ℝ) : Pot (fun x => V x - c) := ⟨h.li.sub (LI.const c), by simp [h.sy], _, fun x => sub_le_sub_right (h.lo.choose_spec x) c⟩
lemma Pos.mul (h : Pos V) (hf : Test f) (a : Anti σ f) (hg : LL g) (b : Symm σ g) (s : ℝ) :
    0 ≤ Q (ee e3) V (fun x => f x + s * (g x * f x)) (fun x => f x + s * (g x * f x)) :=
  h σ _ (hf.add ((hf.mul hg).cmul s)) fun i j n e x => by simp only [a i j n e, b _ (swap_σ e)]; /-> ⊢ -f x + s * (g x * -f x) = -(f x + s * (g x * f x)) -/ ring
lemma Test.pm (hf : Test f) (p : Equiv.Perm (Fin N)) : Test (fun x => f (x ∘ p)) :=
  ⟨hf.1.comp (LL.clm (J.pm p).toContinuousLinearMap), hf.2.comp_homeomorph (J.pm p).toHomeomorph⟩
lemma int_pm (p : Equiv.Perm (Fin N)) (f : Conf N → ℝ) : ∫ x, f (x ∘ p) = ∫ x, f x :=
  (volume_preserving_arrowCongr' p.symm (MeasurableEquiv.refl Space) (MeasurePreserving.id _)).integral_comp' f
lemma Q_pm (hV : Pot V) (p : Equiv.Perm (Fin N)) (f g) : Q (ee w) V (fun x => f (x ∘ p)) (fun x => g (x ∘ p)) = Q (ee w) V f g := by
  rw [Q, Q, ← int_pm p (qd _ V f g)]; congr; ext x
  --> x : Conf N  ⊢ qd (ee w) V (fun x => f (x ∘ ⇑p)) (fun x => g (x ∘ ⇑p)) x = qd (ee w) V f g (x ∘ ⇑p)
  have : ∀ (f : Conf N → ℝ) i k, D (fun x => f (x ∘ p)) (ee w (p i, k)) x = D f (ee w (i, k)) (x ∘ p) := fun f i k => by
    --> i : Fin N;  k : Fin 3  ⊢ D (fun x => f (x ∘ ⇑p)) (ee w (p i, k)) x = D f (ee w (i, k)) (x ∘ ⇑p)
    refine (D_clm (pm p).toContinuousLinearMap f _ _).trans ?_
    --> ⊢ D f (↑(pm p) (ee w (p i, k))) (↑(pm p) x) = D f (ee w (i, k)) (x ∘ ⇑p)
    congr 1; funext j; /-> j : Fin N  ⊢ ↑(pm p) (ee w (p i, k)) j = ee w (i, k) j -/ simp [pm_ap, ee, Pi.single_apply]
  simp only [qd, hV.sy, Fintype.sum_prod_type]
  --> ⊢ (∑ x_1, ∑ y, D (fun x => f (x ∘ ⇑p)) (ee w (x_1, y)) x * D (fun x => g (x ∘ ⇑p)) (ee w (x_1, y)) x) / 2 + V x * (f (x ∘ ⇑p) * g (x ∘ ⇑p)) = (∑ x_1, ∑ y, D f (ee w (x_1, y)) (x ∘ ⇑p) * D g (ee w (x_1, y)) (x ∘ ⇑p)) / 2 + V x * (f (x ∘ ⇑p) * g (x ∘ ⇑p))
  rw [← Equiv.sum_comp p]; /-> ⊢ (∑ i, ∑ y, D (fun x => f (x ∘ ⇑p)) (ee w (p i, y)) x * D (fun x => g (x ∘ ⇑p)) (ee w (p i, y)) x) / 2 + V x * (f (x ∘ ⇑p) * g (x ∘ ⇑p)) = … -/ simp only [this]
lemma Q_Nm (f : Conf N → ℝ) : Q (ee 0) (fun _ => 1) f f = Nm f := by simp [Q, qd, Nm, ee, D, lineDeriv_zero, sq]
def Lo (s : Finset (Fin N)) (i : Fin N) (f : Conf N → ℝ) : Conf N → ℝ := fun x => f x - ∑ j ∈ s, f (x ∘ Equiv.swap i j)
lemma Test.lo (hf : Test f) (s i) : Test (Lo s i f) := hf.sub (Test.sum _ fun _ => hf.pm _)
lemma Lo_swap {s : Finset (Fin N)} {a b : Fin N} (hs : ∀ j, j ∈ s ↔ Equiv.swap a b j ∈ s) (h : ∀ x, f (x ∘ Equiv.swap a b) = - f x) (i x) :
    Lo s i f (x ∘ Equiv.swap a b) = - Lo s (Equiv.swap a b i) f x := by
  rw [Lo, Lo, h, neg_sub', ← Finset.sum_neg_distrib]; congr 1
  --> ⊢ ∑ j ∈ s, f ((x ∘ ⇑(Equiv.swap a b)) ∘ ⇑(Equiv.swap i j)) = ∑ x_1 ∈ s, -f (x ∘ ⇑(Equiv.swap ((Equiv.swap a b) i) x_1))
  refine Finset.sum_equiv _ hs fun j _ => ?_
  --> j : Fin N;  x✝ : j ∈ s  ⊢ … = -f (x ∘ ⇑(Equiv.swap ((Equiv.swap a b) i) ((Equiv.swap a b) j)))
  rw [← h, Equiv.swap_apply_apply]; congr 1; funext k; /-> k : Fin N  ⊢ … k = ((x ∘ ⇑(Equiv.swap a b * Equiv.swap i j * (Equiv.swap a b)⁻¹)) ∘ ⇑(Equiv.swap a b)) k -/ simp
lemma Lo_anti {s : Finset (Fin N)} {i : Fin N} (hs : ∀ j, j ∈ s ↔ j ≠ i ∧ σ j = σ i)
    (h : ∀ a b, a ≠ i → b ≠ i → a ≠ b → σ a = σ b → ∀ x, f (x ∘ Equiv.swap a b) = - f x) : Anti σ (Lo s i f) := by
  have k : ∀ b ∈ s, ∀ x, Lo s i f (x ∘ Equiv.swap i b) = - Lo s i f x := fun b hb x => by
    --> b : Fin N;  hb : b ∈ s;  x : Fin N → Space  ⊢ Lo s i f (x ∘ ⇑(Equiv.swap i b)) = -Lo s i f x
    simp only [Lo, ← Finset.add_sum_erase _ _ hb]
    --> ⊢ f (x ∘ ⇑(Equiv.swap i b)) - (f ((x ∘ ⇑(Equiv.swap i b)) ∘ ⇑(Equiv.swap i b)) + ∑ j ∈ s.erase b, f ((x ∘ ⇑(Equiv.swap i b)) ∘ ⇑(Equiv.swap i j))) = -(f x - (f (x ∘ ⇑(Equiv.swap i b)) + ∑ j ∈ s.erase b, f (x ∘ ⇑(Equiv.swap i j))))
    rw [Finset.sum_congr rfl (g := fun j => - f (x ∘ Equiv.swap i j))]
    --> ⊢ f (x ∘ ⇑(Equiv.swap i b)) - (… + ∑ j ∈ s.erase b, -f (x ∘ ⇑(Equiv.swap i j))) = …
    · simp only [Finset.sum_neg_distrib, Function.comp_def, Equiv.swap_apply_self]; /-> ⊢ (f fun x_1 => x ((Equiv.swap i b) x_1)) - ((f fun x_1 => x x_1) + -∑ x_1 ∈ s.erase b, f fun x_2 => x ((Equiv.swap i x_1) x_2)) = -(f x - ((f fun x_1 => x ((Equiv.swap i b) x_1)) + ∑ x_1 ∈ s.erase b, f fun x_2 => x ((Equiv.swap i x_1) x_2))) -/ ring
    --> ⊢ ∀ x_1 ∈ s.erase b, f ((x ∘ ⇑(Equiv.swap i b)) ∘ ⇑(Equiv.swap i x_1)) = -f (x ∘ ⇑(Equiv.swap i x_1))
    intro j hj
    --> j : Fin N;  hj : j ∈ s.erase b
    --> ⊢ f ((x ∘ ⇑(Equiv.swap i b)) ∘ ⇑(Equiv.swap i j)) = -f (x ∘ ⇑(Equiv.swap i j))
    simp only [Finset.mem_erase, hs] at hj hb
    --> hj : j ≠ b ∧ j ≠ i ∧ σ j = σ i;  hb : b ≠ i ∧ σ b = σ i
    rw [← h j b hj.2.1 hb.1 hj.1 (by simp [hj, hb])]; congr 1; funext k
    --> k : Fin N
    --> ⊢ ((x ∘ ⇑(Equiv.swap i b)) ∘ ⇑(Equiv.swap i j)) k = ((x ∘ ⇑(Equiv.swap i j)) ∘ ⇑(Equiv.swap j b)) k
    simp only [Function.comp]; congr 1; clear h hs; /-> ⊢ (Equiv.swap i b) ((Equiv.swap i j) k) = (Equiv.swap i j) ((Equiv.swap j b) k) -/ grind
  intro a b n e x
  --> a b : Fin N;  n : a ≠ b;  e : σ a = σ b;  x : Fin N → Space
  --> ⊢ Lo s i f (x ∘ ⇑(Equiv.swap a b)) = -Lo s i f x
  by_cases ha : a = i
  --> ha : a = i
  · subst ha; /-> hs : ∀ (j : Fin N), j ∈ s ↔ j ≠ a ∧ σ j = σ a;  h : ∀ (a_1 b : Fin N), a_1 ≠ a → b ≠ a → a_1 ≠ b → σ a_1 = σ b → ∀ (x : Fin N → Space), f (x ∘ ⇑(Equiv.swap a_1 b)) = -f x;  k : ∀ b ∈ s, ∀ (x : Fin N → Space), Lo s a f (x ∘ ⇑(Equiv.swap a b)) = -Lo s a f x  ⊢ Lo s a f (x ∘ ⇑(Equiv.swap a b)) = -Lo s a f x -/ exact k b ((hs b).2 ⟨n.symm, e.symm⟩) x
  --> ha : ¬a = i
  by_cases hb : b = i
  --> hb : b = i
  · subst hb; rw [Equiv.swap_comm]; /-> hs : ∀ (j : Fin N), j ∈ s ↔ j ≠ b ∧ σ j = σ b;  h : ∀ (a b_1 : Fin N), a ≠ b → b_1 ≠ b → a ≠ b_1 → σ a = σ b_1 → ∀ (x : Fin N → Space), f (x ∘ ⇑(Equiv.swap a b_1)) = -f x;  k : ∀ b_1 ∈ s, ∀ (x : Fin N → Space), Lo s b f (x ∘ ⇑(Equiv.swap b b_1)) = -Lo s b f x;  ha : ¬a = b  ⊢ Lo s b f (x ∘ ⇑(Equiv.swap b a)) = -Lo s b f x -/ exact k a ((hs a).2 ⟨n, e⟩) x
  --> hb : ¬b = i
  rw [Lo_swap _ (h a b ha hb n e), Equiv.swap_apply_of_ne_of_ne (Ne.symm ha) (Ne.symm hb)]
  --> ⊢ ∀ (j : Fin N), j ∈ s ↔ (Equiv.swap a b) j ∈ s
  intro j; simp only [hs, swap_σ e]; clear h k hs; /-> j : Fin N  ⊢ j ≠ i ∧ σ j = σ i ↔ (Equiv.swap a b) j ≠ i ∧ σ j = σ i -/ grind
lemma Q_Lo1 (hV : LI V) (hf : Test f) (hg : Test g) (s i) : Q (ee w) V (Lo s i f) g = Q (ee w) V f g - ∑ j ∈ s, Q (ee w) V (fun x => f (x ∘ Equiv.swap i j)) g := by
  unfold Lo
  --> ⊢ Q (ee w) V (fun x => f x - ∑ j ∈ s, f (x ∘ ⇑(Equiv.swap i j))) g = …
  rw [Q_sub hV hf (Test.sum _ fun _ => hf.pm _) hg, Q_sum _ hV (fun _ => hf.pm _) hg]
lemma Q_Lo {s : Finset (Fin N)} {i : Fin N} (hV : Pot V) (hf : Test f) (hs : ∀ j, j ∈ s ↔ j ≠ i ∧ σ j = σ i) (a : Anti σ (Lo s i f)) :
    Q (ee w) V (Lo s i f) (Lo s i f) = (1 + s.card) * Q (ee w) V (Lo s i f) f := by
  rw [Q_Lo1 hV.li hf (hf.lo _ _), Q_symm _ f, Finset.sum_congr rfl (g := fun _ => - Q (ee w) V f (Lo s i f))]
  --> ⊢ Q (ee w) V f (Lo s i f) - ∑ x ∈ s, -Q (ee w) V f (Lo s i f) = (1 + ↑s.card) * Q (ee w) V f (Lo s i f)
  · simp; /-> ⊢ Q (ee w) V f (Lo s i f) + ↑s.card * Q (ee w) V f (Lo s i f) = (1 + ↑s.card) * Q (ee w) V f (Lo s i f) -/ ring
  --> ⊢ ∀ x ∈ s, Q (ee w) V (fun x_1 => f (x_1 ∘ ⇑(Equiv.swap i x))) (Lo s i f) = -Q (ee w) V f (Lo s i f)
  intro j hj; rw [hs] at hj
  --> j : Fin N;  hj : j ≠ i ∧ σ j = σ i
  --> ⊢ Q (ee w) V (fun x => f (x ∘ ⇑(Equiv.swap i j))) (Lo s i f) = -Q (ee w) V f (Lo s i f)
  rw [← Q_pm hV (Equiv.swap i j) f]; simp only [a i j hj.1.symm hj.2.symm]
  --> ⊢ … = -Q (ee w) V (fun x => f (x ∘ ⇑(Equiv.swap i j))) fun x => -Lo s i f x
  rw [Q_symm _ (fun x => - _), Q_neg, neg_neg, Q_symm]
def Gap (V : Conf N → ℝ) (σ : Fin N → Bool) : Prop := ∀ᶠ δ in 𝓝[>] (0:ℝ), ∀ f, Test f → Anti σ f → δ * Nm f ≤ Q (ee e3) V f f
lemma Gap.of {δ : ℝ} (h0 : 0 < δ) (h : ∀ f, Test f → Anti σ f → δ * Nm f ≤ Q (ee e3) V f f) : Gap V σ := by
  filter_upwards [Ioo_mem_nhdsGT h0] with d hd f a b
  --> d : ℝ;  hd : d ∈ Ioo 0 δ;  f : Conf N → ℝ;  a : Test f;  b : Anti σ f  ⊢ d * Nm f ≤ Q (ee e3) V f f
  exact (mul_le_mul_of_nonneg_right hd.2.le (Nm_nn f)).trans (h f a b)
lemma Z_bd (hP : Pot V) (hV : LI V) (h0 : ∀ x, 0 ≤ V x) (u d : Finset (Fin N)) : ∃ c, ∀ f, Test f →
    Q (ee e3) V (fun x => ∑ i ∈ u, Lo d i f x) (fun x => ∑ i ∈ u, Lo d i f x) ≤ c * Q (ee e3) V f f := by
  let B := fun T : (Conf N → ℝ) → Conf N → ℝ => ∃ c, ∀ f, Test f → Test (T f) ∧ Q (ee e3) V (T f) (T f) ≤ c * Q (ee e3) V f f
  have ad : ∀ (s : ℝ) {S T}, B S → B T → B (fun f x => S f x + s * T f x) := by
    rintro s S T ⟨a, ha⟩ ⟨b, hb⟩
    --> s : ℝ;  S T : (Conf N → ℝ) → Conf N → ℝ;  a : ℝ
    --> ha : ∀ (f : Conf N → ℝ), Test f → Test (S f) ∧ Q (ee e3) V (S f) (S f) ≤ a * Q (ee e3) V f f;  b : ℝ
    --> hb : ∀ (f : Conf N → ℝ), Test f → Test (T f) ∧ Q (ee e3) V (T f) (T f) ≤ b * Q (ee e3) V f f
    refine ⟨2 * a + 2 * s ^ 2 * b, fun f hf => ⟨(ha f hf).1.add ((hb f hf).1.cmul s), ?_⟩⟩
    --> f : Conf N → ℝ;  hf : Test f
    --> ⊢ Q (ee e3) V ((fun f x => S f x + s * T f x) f) ((fun f x => S f x + s * T f x) f) ≤ (2 * a + 2 * s ^ 2 * b) * Q (ee e3) V f f
    have q := Q_quad (e := ee e3) hV (ha f hf).1 (hb f hf).1
    --> q : ∀ (c : ℝ), (Q (ee e3) V (fun x => S f x + c * T f x) fun x => S f x + c * T f x) = Q (ee e3) V (S f) (S f) + 2 * c * Q (ee e3) V (T f) (S f) + c ^ 2 * Q (ee e3) V (T f) (T f)
    linear_combination q s + (Q_nn h0).trans_eq (q (-s)) + 2 * (ha f hf).2 + 2 * s ^ 2 * (hb f hf).2
  have su : ∀ (s : Finset (Fin N)) (T : Fin N → _), (∀ i, B (T i)) → B (fun f x => ∑ i ∈ s, T i f x) := fun s T h => by
    --> s : Finset (Fin N);  T : Fin N → (Conf N → ℝ) → Conf N → ℝ;  h : ∀ (i : Fin N), B (T i)
    --> ⊢ B fun f x => ∑ i ∈ s, T i f x
    induction s using Finset.induction with
    --> ⊢ B fun f x => ∑ i ∈ ∅, T i f x
    | empty => exact ⟨0, fun f _ => ⟨Test.zero, by simp [Q, qd, D, lineDeriv]⟩⟩
    --> a : Fin N;  ha : a ∉ s;  ih : B fun f x => ∑ i ∈ s, T i f x  ⊢ B fun f x => ∑ i ∈ insert a s, T i f x
    | insert a s ha ih => simpa only [Finset.sum_insert ha, one_mul] using ad 1 (h a) ih
  --> su : ∀ (s : Finset (Fin N)) (T : Fin N → (Conf N → ℝ) → Conf N → ℝ), (∀ (i : Fin N), B (T i)) → B fun f x => ∑ i ∈ s, T i f x
  obtain ⟨c, hc⟩ := su u _ fun i => ad (-1) (S := fun f => f) ⟨1, fun f h => ⟨h, by simp⟩⟩ (su d (fun j f x => f (x ∘ Equiv.swap i j)) fun j => ⟨1, fun f h => ⟨h.pm _, by simp [Q_pm hP]⟩⟩)
  --> c : ℝ
  --> hc : ∀ (f : Conf N → ℝ), Test f → Test ((fun f x => ∑ i ∈ u, (f x + -1 * ∑ i_1 ∈ d, f (x ∘ ⇑(Equiv.swap i i_1)))) f) ∧ Q (ee e3) V ((fun f x => ∑ i ∈ u, (f x + -1 * ∑ i_1 ∈ d, f (x ∘ ⇑(Equiv.swap i i_1)))) f) ((fun f x => ∑ i ∈ u, (f x + -1 * ∑ i_1 ∈ d, f (x ∘ ⇑(Equiv.swap i i_1)))) f) ≤ c * Q (ee e3) V f f
  exact ⟨c, fun f h => by simpa [Lo, sub_eq_add_neg] using (hc f h).2⟩
lemma Gap.step (hV : Pot V) (P : Pos V) (b : Bool) (u : Finset (Fin N)) (hu : ∀ i, i ∈ u ↔ σ i = b) (hc : uᶜ.card < u.card)
    (h : ∀ i ∈ u, Gap V (Function.update σ i (!b))) : Gap V σ := by
  obtain ⟨δ, hδ, (d0 : 0 < δ)⟩ := (((eventually_all_finset u).2 h).and self_mem_nhdsWithin).exists
  --> δ : ℝ
  --> hδ : ∀ i ∈ u, ∀ (f : Conf N → ℝ), Test f → Anti (Function.update σ i !b) f → δ * Nm f ≤ Q (ee e3) V f f
  --> d0 : 0 < δ
  obtain ⟨c, c0, hc'⟩ : ∃ c ≤ 0, ∀ x, c ≤ V x := ⟨_, min_le_left _ _, fun x => min_le_of_right_le (hV.lo.choose_spec x)⟩
  obtain ⟨K, hK⟩ := Z_bd (hV.sub c) (hV.sub c).li (fun x => sub_nonneg.2 (hc' x)) u uᶜ
  --> K : ℝ
  --> hK : ∀ (f : Conf N → ℝ), Test f → (Q (ee e3) (fun x => V x - c) (fun x => ∑ i ∈ u, Lo uᶜ i f x) fun x => ∑ i ∈ u, Lo uᶜ i f x) ≤ K * Q (ee e3) (fun x => V x - c) f f
  obtain ⟨s, s0, hs⟩ := exists_pos_mul_lt d0 (-(K * c))
  --> s : ℝ;  s0 : 0 < s;  hs : -(K * c) * s < δ
  refine Gap.of (δ := s * δ / (1 + s ^ 2 * |K|)) (by positivity) fun f hf a => ?_
  --> f : Conf N → ℝ;  hf : Test f;  a : Anti σ f  ⊢ s * δ / (1 + s ^ 2 * |K|) * Nm f ≤ Q (ee e3) V f f
  have P1 : Pot (fun _ : Conf N => 1) := ⟨LI.const _, by simp, 0, by simp⟩
  --> P1 : Pot fun x => 1
  have key : ∀ (b : Bool) (u : Finset (Fin N)), (∀ i, i ∈ u ↔ σ i = b) → ∀ i ∈ u, Anti (Function.update σ i (!b)) (Lo uᶜ i f) ∧
      ∀ w V, Pot V → Q (ee w) V (Lo uᶜ i f) (Lo uᶜ i f) = (1 + uᶜ.card) * Q (ee w) V (Lo uᶜ i f) f := fun b u hu i hi => by
    --> hu✝ : ∀ (i : Fin N), i ∈ u✝ ↔ σ i = b✝;  hc : u✝ᶜ.card < u✝.card
    --> h : ∀ i ∈ u✝, Gap V (Function.update σ i !b✝)
    --> hδ : ∀ i ∈ u✝, ∀ (f : Conf N → ℝ), Test f → Anti (Function.update σ i !b✝) f → δ * Nm f ≤ Q (ee e3) V f f
    --> hK : ∀ (f : Conf N → ℝ), Test f → (Q (ee e3) (fun x => V x - c) (fun x => ∑ i ∈ u✝, Lo u✝ᶜ i f x) fun x => ∑ i ∈ u✝, Lo u✝ᶜ i f x) ≤ …
    --> i : Fin N;  hi : i ∈ u
    --> ⊢ Anti (Function.update σ i !b) (Lo uᶜ i f) ∧ ∀ (w : Fin 3 → Space) (V : Conf N → ℝ), Pot V → Q (ee w) V (Lo uᶜ i f) (Lo uᶜ i f) = (1 + ↑uᶜ.card) * Q (ee w) V (Lo uᶜ i f) f
    have m : ∀ j, j ∈ uᶜ ↔ j ≠ i ∧ Function.update σ i (!b) j = Function.update σ i (!b) i := fun j => by
      --> j : Fin N  ⊢ j ∈ uᶜ ↔ j ≠ i ∧ Function.update σ i (!b) j = Function.update σ i (!b) i
      by_cases e : j = i
      --> e : j = i
      · simp [e, hi]
      --> e : ¬j = i
      · simp [e, hu, Bool.eq_not]
    have := Lo_anti (f := f) m fun p q hp hq n e => a p q n (by simpa [hp, hq] using e)
    --> this : Anti (Function.update σ i !b) (Lo uᶜ i f)
    exact ⟨this, fun w V hV => Q_Lo hV hf m this⟩
  have h1 : ∀ i ∈ u, δ * Q (ee 0) (fun _ => 1) (Lo uᶜ i f) f ≤ Q (ee e3) V (Lo uᶜ i f) f := fun i hi => by
    --> i : Fin N;  hi : i ∈ u  ⊢ δ * Q (ee 0) (fun x => 1) (Lo uᶜ i f) f ≤ Q (ee e3) V (Lo uᶜ i f) f
    obtain ⟨p, q⟩ := key b u hu i hi
    --> p : Anti (Function.update σ i !b) (Lo uᶜ i f)
    --> q : ∀ (w : Fin 3 → Space) (V : Conf N → ℝ), Pot V → Q (ee w) V (Lo uᶜ i f) (Lo uᶜ i f) = (1 + ↑uᶜ.card) * Q (ee w) V (Lo uᶜ i f) f
    have := hδ i hi _ (hf.lo _ _) p
    --> this : δ * Nm (Lo uᶜ i f) ≤ Q (ee e3) V (Lo uᶜ i f) (Lo uᶜ i f)
    rw [← Q_Nm, q _ _ P1, q _ _ hV, mul_left_comm] at this
    --> this : (1 + ↑uᶜ.card) * (δ * Q (ee 0) (fun x => 1) (Lo uᶜ i f) f) ≤ (1 + ↑uᶜ.card) * Q (ee e3) V (Lo uᶜ i f) f
    exact le_of_mul_le_mul_left this (by positivity)
  --> h1 : ∀ i ∈ u, δ * Q (ee 0) (fun x => 1) (Lo uᶜ i f) f ≤ Q (ee e3) V (Lo uᶜ i f) f
  have h2 : ∀ i ∈ uᶜ, 0 ≤ Q (ee 0) (fun _ => 1) (Lo u i f) f := fun i hi => by
    --> i : Fin N;  hi : i ∈ uᶜ  ⊢ 0 ≤ Q (ee 0) (fun x => 1) (Lo u i f) f
    have := (key (!b) uᶜ (by simp [hu, Bool.eq_not]) i hi).2 0 _ P1
    --> this : Q (ee 0) (fun x => 1) (Lo uᶜᶜ i f) (Lo uᶜᶜ i f) = (1 + ↑uᶜᶜ.card) * Q (ee 0) (fun x => 1) (Lo uᶜᶜ i f) f
    rw [Q_Nm, compl_compl] at this
    --> this : Nm (Lo u i f) = (1 + ↑u.card) * Q (ee 0) (fun x => 1) (Lo u i f) f
    exact nonneg_of_mul_nonneg_right ((Nm_nn _).trans_eq this) (by positivity)
  --> h2 : ∀ i ∈ uᶜ, 0 ≤ Q (ee 0) (fun x => 1) (Lo u i f) f
  have h3 : Nm f ≤ ∑ i ∈ u, Q (ee 0) (fun _ => 1) (Lo uᶜ i f) f := by
    have := Finset.sum_nonneg h2
    --> this : 0 ≤ ∑ i ∈ uᶜ, Q (ee 0) (fun x => 1) (Lo u i f) f
    simp only [Q_Lo1 P1.li hf hf, Finset.sum_sub_distrib, Q_Nm, Finset.sum_const, nsmul_eq_mul] at this ⊢
    --> this : 0 ≤ ↑uᶜ.card * Nm f - ∑ x ∈ uᶜ, ∑ j ∈ u, Q (ee 0) (fun x => 1) (fun x_1 => f (x_1 ∘ ⇑(Equiv.swap x j))) f
    --> ⊢ Nm f ≤ ↑u.card * Nm f - ∑ x ∈ u, ∑ j ∈ uᶜ, Q (ee 0) (fun x => 1) (fun x_1 => f (x_1 ∘ ⇑(Equiv.swap x j))) f
    rw [Finset.sum_comm, Finset.sum_congr rfl fun i _ => Finset.sum_congr rfl fun j _ => by rw [Equiv.swap_comm]]
    --> ⊢ Nm f ≤ ↑u.card * Nm f - ∑ i ∈ uᶜ, ∑ j ∈ u, Q (ee 0) (fun x => 1) (fun x => f (x ∘ ⇑(Equiv.swap i j))) f
    have k : (uᶜ.card : ℝ) + 1 ≤ u.card := by exact_mod_cast hc
    nlinarith [Nm_nn f]
  --> h3 : Nm f ≤ ∑ i ∈ u, Q (ee 0) (fun x => 1) (Lo uᶜ i f) f
  have h4 := Finset.sum_le_sum h1
  --> h4 : ∑ i ∈ u, δ * Q (ee 0) (fun x => 1) (Lo uᶜ i f) f ≤ ∑ i ∈ u, Q (ee e3) V (Lo uᶜ i f) f
  rw [← Finset.mul_sum, ← Q_sum u hV.li (fun _ => hf.lo _ _) hf] at h4
  --> h4 : δ * ∑ i ∈ u, Q (ee 0) (fun x => 1) (Lo uᶜ i f) f ≤ Q (ee e3) V (fun x => ∑ i ∈ u, Lo uᶜ i f x) f
  have T := Test.sum u fun i => hf.lo uᶜ i
  --> T : Test fun x => ∑ i ∈ u, Lo uᶜ i f x
  have h5 := P σ _ (hf.add (T.cmul (-s))) fun p q n e x => by
    --> p q : Fin N;  n : p ≠ q;  e : σ p = σ q;  x : Fin N → Space
    --> ⊢ f (x ∘ ⇑(Equiv.swap p q)) + -s * ∑ i ∈ u, Lo uᶜ i f (x ∘ ⇑(Equiv.swap p q)) = -(f x + -s * ∑ i ∈ u, Lo uᶜ i f x)
    simp only [a p q n e, Lo_swap (s := uᶜ) (by simp [hu, swap_σ e]) (a p q n e), Finset.sum_neg_distrib]
    --> ⊢ -f x + -s * -∑ x_1 ∈ u, Lo uᶜ ((Equiv.swap p q) x_1) f x = -(f x + -s * ∑ i ∈ u, Lo uᶜ i f x)
    rw [Finset.sum_equiv (Equiv.swap p q) (t := u) (g := fun i => Lo uᶜ i f x) (by simp [hu, swap_σ e]) (fun _ _ => rfl)]; /-> ⊢ -f x + -s * -∑ i ∈ u, Lo uᶜ i f x = -(f x + -s * ∑ i ∈ u, Lo uᶜ i f x) -/ ring
  --> h5 : 0 ≤ Q (ee e3) V (fun x => f x + -s * ∑ i ∈ u, Lo uᶜ i f x) fun x => f x + -s * ∑ i ∈ u, Lo uᶜ i f x
  rw [Q_quad hV.li hf T] at h5
  --> h5 : 0 ≤ Q (ee e3) V f f + 2 * -s * Q (ee e3) V (fun x => ∑ i ∈ u, Lo uᶜ i f x) f + (-s) ^ 2 * Q (ee e3) V (fun x => ∑ i ∈ u, Lo uᶜ i f x) fun x => ∑ i ∈ u, Lo uᶜ i f x
  have h6 := hK f hf
  --> h6 : (Q (ee e3) (fun x => V x - c) (fun x => ∑ i ∈ u, Lo uᶜ i f x) fun x => ∑ i ∈ u, Lo uᶜ i f x) ≤ K * Q (ee e3) (fun x => V x - c) f f
  rw [Q_shift hV.li T, Q_shift hV.li hf] at h6
  --> h6 : ((Q (ee e3) V (fun x => ∑ i ∈ u, Lo uᶜ i f x) fun x => ∑ i ∈ u, Lo uᶜ i f x) - c * Nm fun x => ∑ i ∈ u, Lo uᶜ i f x) ≤ K * (Q (ee e3) V f f - c * Nm f)
  have := Nm_nn f; have := Nm_nn (fun x => ∑ i ∈ u, Lo uᶜ i f x); have := P σ f hf a
  --> this✝¹ : 0 ≤ Nm f;  this✝ : 0 ≤ Nm fun x => ∑ i ∈ u, Lo uᶜ i f x;  this : 0 ≤ Q (ee e3) V f f
  rw [div_mul_eq_mul_div, div_le_iff₀ (by positivity)]
  --> ⊢ s * δ * Nm f ≤ Q (ee e3) V f f * (1 + s ^ 2 * |K|)
  linear_combination h5 + 2 * s * h4 + 2 * s * δ * h3 + s ^ 2 * h6 + s * Nm f * hs.le + s ^ 2 * Q (ee e3) V f f * le_abs_self K + s ^ 2 * Nm (fun x => ∑ i ∈ u, Lo uᶜ i f x) * c0
lemma Gap.perm (hV : Pot V) (u v : Finset (Fin N)) (e : u.card = v.card) (h : Gap V (· ∈ u)) : Gap V (· ∈ v) := by
  obtain ⟨p, hp⟩ : ∃ p : Equiv.Perm (Fin N), ∀ i, p i ∈ u ↔ i ∈ v :=
    ⟨(Finset.equivOfCardEq e.symm).extendSubtype, fun i => ⟨fun h => by_contra fun k => Equiv.extendSubtype_not_mem _ i k h, Equiv.extendSubtype_mem _ i⟩⟩
  filter_upwards [h] with δ h f hf a
  --> δ : ℝ;  h : ∀ (f : Conf N → ℝ), Test f → Anti (fun x => decide (x ∈ u)) f → δ * Nm f ≤ Q (ee e3) V f f
  --> f : Conf N → ℝ;  hf : Test f;  a : Anti (fun x => decide (x ∈ v)) f  ⊢ δ * Nm f ≤ Q (ee e3) V f f
  have := h _ (hf.pm p) (p.surjective.forall₂.2 fun i j n e x => by
    --> i j : Fin N;  n : p i ≠ p j;  e : (fun x => decide (x ∈ u)) (p i) = (fun x => decide (x ∈ u)) (p j)
    --> x : Fin N → Space  ⊢ (fun x => f (x ∘ ⇑p)) (x ∘ ⇑(Equiv.swap (p i) (p j))) = -(fun x => f (x ∘ ⇑p)) x
    beta_reduce
    --> ⊢ f ((x ∘ ⇑(Equiv.swap (p i) (p j))) ∘ ⇑p) = -f (x ∘ ⇑p)
    rw [← a i j (by simpa using n) (by simpa [hp] using e), Equiv.swap_apply_apply]; congr 1; funext k; /-> k : Fin N  ⊢ ((x ∘ ⇑(p * Equiv.swap i j * p⁻¹)) ∘ ⇑p) k = ((x ∘ ⇑p) ∘ ⇑(Equiv.swap i j)) k -/ simp)
  --> this : (δ * Nm fun x => f (x ∘ ⇑p)) ≤ Q (ee e3) V (fun x => f (x ∘ ⇑p)) fun x => f (x ∘ ⇑p)
  rwa [Q_pm hV, Nm, int_pm p (f · ^ 2)] at this
lemma Gap.all (hV : Pot V) (P : Pos V) (h : Gap V (fun i => i.val < N / 2)) : ∃ δ > 0, Pos (fun x => V x - δ) := by
  have k : ∀ n (u : Finset (Fin N)), u.card ≤ N / 2 + n → N / 2 ≤ u.card + n → Gap V (· ∈ u) := by
    intro n
    --> n : ℕ
    --> ⊢ ∀ (u : Finset (Fin N)), u.card ≤ N / 2 + n → N / 2 ≤ u.card + n → Gap V fun x => decide (x ∈ u)
    induction n with
    --> ⊢ ∀ (u : Finset (Fin N)), u.card ≤ N / 2 + 0 → N / 2 ≤ u.card + 0 → Gap V fun x => decide (x ∈ u)
    | zero => exact fun u a b => Gap.perm hV {i | i.val < N / 2} u (by rw [Fin.card_filter_val_lt]; omega) (by simpa using h)
    | succ n ih =>
      --> ih : ∀ (u : Finset (Fin N)), u.card ≤ N / 2 + n → N / 2 ≤ u.card + n → Gap V fun x => decide (x ∈ u)
      --> ⊢ ∀ (u : Finset (Fin N)), u.card ≤ N / 2 + (n + 1) → N / 2 ≤ u.card + (n + 1) → Gap V fun x => decide (x ∈ u)
      intro u a b
      --> u : Finset (Fin N);  a : u.card ≤ N / 2 + (n + 1);  b : N / 2 ≤ u.card + (n + 1)
      have c := u.card_add_card_compl; rw [Fintype.card_fin] at c
      --> c : u.card + uᶜ.card = N
      rcases lt_trichotomy u.card (N / 2) with l | l | l
      --> l : u.card < N / 2
      · refine Gap.step hV P false uᶜ (by simp) (by rw [compl_compl]; omega) fun i hi => ?_
        --> i : Fin N;  hi : i ∈ uᶜ  ⊢ Gap V (Function.update (fun x => decide (x ∈ u)) i !false)
        have := Finset.card_insert_of_notMem (Finset.mem_compl.1 hi)
        --> this : (insert i u).card = u.card + 1
        convert ih (insert i u) (by omega) (by omega) using 1
        --> ⊢ (Function.update (fun x => decide (x ∈ u)) i !false) = fun x => decide (x ∈ insert i u)
        funext j; /-> j : Fin N  ⊢ Function.update (fun x => decide (x ∈ u)) i (!false) j = decide (j ∈ insert i u) -/ by_cases e : j = i <;> simp [e]
      --> l : u.card = N / 2
      · exact ih u (by omega) (by omega)
      --> l : N / 2 < u.card
      · refine Gap.step hV P true u (by simp) (by omega) fun i hi => ?_
        --> i : Fin N;  hi : i ∈ u  ⊢ Gap V (Function.update (fun x => decide (x ∈ u)) i !true)
        have := Finset.card_erase_add_one hi
        --> this : (u.erase i).card + 1 = u.card
        convert ih (u.erase i) (by omega) (by omega) using 1
        --> ⊢ (Function.update (fun x => decide (x ∈ u)) i !true) = fun x => decide (x ∈ u.erase i)
        funext j; /-> j : Fin N  ⊢ Function.update (fun x => decide (x ∈ u)) i (!true) j = decide (j ∈ u.erase i) -/ by_cases e : j = i <;> simp [e]
  have : ∀ σ, Gap V σ := fun σ => by simpa using k (N + Finset.card {i | σ i}) {i | σ i} (by omega) (by omega)
  obtain ⟨δ, hδ, d0⟩ := ((eventually_all.2 this).and self_mem_nhdsWithin).exists
  --> δ : ℝ;  hδ : ∀ (i : Fin N → Bool) (f : Conf N → ℝ), Test f → Anti i f → δ * Nm f ≤ Q (ee e3) V f f
  --> d0 : 0 < δ
  exact ⟨δ, d0, fun σ f hf a => by rw [Q_shift hV.li hf]; /-> σ : Fin N → Bool;  f : Conf N → ℝ;  hf : Test f;  a : Anti σ f  ⊢ 0 ≤ Q (ee e3) V f f - δ * Nm f -/ linarith [hδ σ f hf a]⟩
lemma Anti.perm (a : Anti σ f) (p : Equiv.Perm (Fin N)) (h : ∀ i, σ (p i) = σ i) (x) : f (x ∘ p) = (p.sign : ℤ) * f x := by
  induction hn : p.support.card using Nat.strong_induction_on generalizing p x with
  | _ n ih =>
  --> n : ℕ
  --> ih : ∀ m < n, ∀ (p : Equiv.Perm (Fin N)), (∀ (i : Fin N), σ (p i) = σ i) → ∀ (x : Fin N → Space), p.support.card = m → f (x ∘ ⇑p) = ↑↑(Equiv.Perm.sign p) * f x
  --> hn : p.support.card = n
  by_cases e : p = 1
  --> e : p = 1
  · simp [e]
  --> e : ¬p = 1
  obtain ⟨i, hi⟩ : ∃ i, p i ≠ i := by simpa [Equiv.ext_iff] using e
  have := ih _ (hn ▸ Equiv.Perm.card_support_swap_mul hi) (Equiv.swap i (p i) * p) (by simp [swap_σ (h i).symm, h]) (x ∘ Equiv.swap i (p i)) rfl
  --> this : f ((x ∘ ⇑(Equiv.swap i (p i))) ∘ ⇑(Equiv.swap i (p i) * p)) = ↑↑(Equiv.Perm.sign (Equiv.swap i (p i) * p)) * f (x ∘ ⇑(Equiv.swap i (p i)))
  rw [a _ _ hi.symm (h i).symm] at this
  --> this : f ((x ∘ ⇑(Equiv.swap i (p i))) ∘ ⇑(Equiv.swap i (p i) * p)) = ↑↑(Equiv.Perm.sign (Equiv.swap i (p i) * p)) * -f x
  simpa [Function.comp_def, hi.symm] using this
lemma Anti.apx (a : Anti σ f) (hf : Test f) : ∃ u, Apx u f ∧ ∀ n, Anti σ (u n) := by
  obtain ⟨u, hu⟩ := hf.apx
  --> u : ℕ → Conf N → ℝ;  hu : Apx u f
  let s : Finset (Equiv.Perm (Fin N)) := {p | ∀ i, σ (p i) = σ i}
  have : (s.card : ℝ) ≠ 0 := Nat.cast_ne_zero.2 (Finset.card_ne_zero_of_mem (a := 1) (by simp [s]))
  refine ⟨_, hu.comb hf.1 (fun p => if p ∈ s then ((p.sign : ℤ) : ℝ) / s.card else 0) pm (funext fun x => ?_), fun n i j ne e x => ?_⟩
  --> x : Conf N  ⊢ f x = ∑ k, (if k ∈ s then ↑↑(Equiv.Perm.sign k) / ↑s.card else 0) * f ((pm k) x)
  · simp only [ite_mul, zero_mul, Finset.sum_ite_mem, Finset.univ_inter]
    --> ⊢ f x = ∑ x_1 ∈ s, ↑↑(Equiv.Perm.sign x_1) / ↑s.card * f ((pm x_1) x)
    rw [Finset.sum_congr rfl (g := fun _ => f x / s.card)]
    --> ⊢ f x = ∑ x_1 ∈ s, f x / ↑s.card
    · simp; /-> ⊢ f x = ↑s.card * (f x / ↑s.card) -/ field_simp
    --> ⊢ ∀ x_1 ∈ s, ↑↑(Equiv.Perm.sign x_1) / ↑s.card * f ((pm x_1) x) = f x / ↑s.card
    intro p hp
    --> p : Equiv.Perm (Fin N);  hp : p ∈ s  ⊢ ↑↑(Equiv.Perm.sign p) / ↑s.card * f ((pm p) x) = f x / ↑s.card
    rw [pm_ap, a.perm p (by simpa [s] using hp)]
    --> ⊢ ↑↑(Equiv.Perm.sign p) / ↑s.card * (↑↑(Equiv.Perm.sign p) * f x) = f x / ↑s.card
    rcases Int.units_eq_one_or p.sign with h | h <;> simp [h] <;> ring
  --> n : ℕ;  i j : Fin N;  ne : i ≠ j;  e : σ i = σ j;  x : Fin N → Space
  --> ⊢ ∑ k, (if k ∈ s then ↑↑(Equiv.Perm.sign k) / ↑s.card else 0) * u n ((pm k) (x ∘ ⇑(Equiv.swap i j))) = -∑ k, (if k ∈ s then ↑↑(Equiv.Perm.sign k) / ↑s.card else 0) * u n ((pm k) x)
  · beta_reduce
    rw [← Finset.sum_neg_distrib]
    --> ⊢ … = ∑ x_1, -((if x_1 ∈ s then ↑↑(Equiv.Perm.sign x_1) / ↑s.card else 0) * u n ((pm x_1) x))
    refine Fintype.sum_equiv (Equiv.mulLeft (Equiv.swap i j)) _ _ fun p => ?_
    --> p : Equiv.Perm (Fin N)
    --> ⊢ (if p ∈ s then ↑↑(Equiv.Perm.sign p) / ↑s.card else 0) * u n ((pm p) (x ∘ ⇑(Equiv.swap i j))) = -((if (Equiv.mulLeft (Equiv.swap i j)) p ∈ s then ↑↑(Equiv.Perm.sign ((Equiv.mulLeft (Equiv.swap i j)) p)) / ↑s.card else 0) * u n ((pm ((Equiv.mulLeft (Equiv.swap i j)) p)) x))
    simp [s, swap_σ e, ne, pm_ap, Function.comp_assoc]; /-> ⊢ (if ∀ (i : Fin N), σ (p i) = σ i then ↑↑(Equiv.Perm.sign p) / ↑{p | ∀ (i : Fin N), σ (p i) = σ i}.card * u n (x ∘ ⇑(Equiv.swap i j) ∘ ⇑p) else 0) = -if ∀ (i : Fin N), σ (p i) = σ i then -↑↑(Equiv.Perm.sign p) / ↑{p | ∀ (i : Fin N), σ (p i) = σ i}.card * u n (x ∘ ⇑(Equiv.swap i j) ∘ ⇑p) else 0 -/ split_ifs <;> ring
lemma energy_eq (hV : LI V) (hf : Test f) (h : ContDiff ℝ (⊤ : ℕ∞) f) : energy V f = Q (ee e3) V f f := by
  rw [Q_pot hV hf, energy, kinetic, Ex, Q, ← integral_const_mul]; congr 2; ext x
  --> x : Fin N → Space
  --> ⊢ 1 / 2 * ∑ i, ∑ k, (fderiv ℝ f x) (Pi.single i (EuclideanSpace.single k 1)) ^ 2 = qd (ee e3) (fun x => 0) f f x
  simp only [qd, D, (h.differentiable (by simp) x).lineDeriv_eq_fderiv, Fintype.sum_prod_type, ee, e3, sq]; /-> ⊢ 1 / 2 * ∑ x_1, ∑ x_2, (fderiv ℝ f x) (Pi.single x_1 (EuclideanSpace.single x_2 1)) * (fderiv ℝ f x) (Pi.single x_1 (EuclideanSpace.single x_2 1)) = (∑ x_1, ∑ x_2, (fderiv ℝ f x) (Pi.single x_1 (EuclideanSpace.single x_2 1)) * (fderiv ℝ f x) (Pi.single x_1 (EuclideanSpace.single x_2 1))) / 2 + 0 * (f x * f x) -/ ring
lemma st_test {k} (h : IsState N k f) : Test f := ⟨LL.of (h.1.of_le (by simp)), h.2.1⟩
lemma st_anti {k} (h : IsState N k f) : Anti (fun i => i.val < k) f := fun i j n e => h.2.2.1 i j n (by simpa using e)
lemma near_state (hV : Pot V) (P : Pos V) (h : ∀ δ > 0, ¬ Pos (fun x => V x - δ)) {δ : ℝ} (d0 : 0 < δ) :
    ∃ f, IsState N (N / 2) f ∧ Q (ee e3) V f f < δ := by
  contrapose! h
  --> h : ∀ (f : (Fin N → Space) → ℝ), IsState N (N / 2) f → δ ≤ Q (ee e3) V f f
  --> ⊢ ∃ δ > 0, Pos fun x => V x - δ
  refine Gap.all hV P (Gap.of d0 fun f hf a => ?_)
  --> f : Conf N → ℝ;  hf : Test f;  a : Anti (fun i => decide (↑i < N / 2)) f
  --> ⊢ δ * Nm f ≤ Q (ee e3) V f f
  obtain ⟨u, hu, b⟩ := a.apx hf
  --> u : ℕ → Conf N → ℝ;  hu : Apx u f;  b : ∀ (n : ℕ), Anti (fun i => decide (↑i < N / 2)) (u n)
  rw [← Q_Nm]
  --> ⊢ δ * Q (ee 0) (fun x => 1) f f ≤ Q (ee e3) V f f
  refine le_of_tendsto_of_tendsto' ((hu.lim (ee 0) (LI.const 1)).const_mul δ) (hu.lim (ee e3) hV.li) fun n => ?_
  --> n : ℕ  ⊢ δ * Q (ee 0) (fun x => 1) (u n) (u n) ≤ Q (ee e3) V (u n) (u n)
  rw [Q_Nm]
  --> ⊢ δ * Nm (u n) ≤ Q (ee e3) V (u n) (u n)
  rcases (Nm_nn (u n)).eq_or_lt with e | e
  --> e : 0 = Nm (u n)
  · simpa [← e] using P _ _ (hu.test n) (b n)
  --> e : 0 < Nm (u n)
  have := h (fun x => (√(Nm (u n)))⁻¹ * u n x) ⟨contDiff_const.mul (hu.sm n), ((hu.test n).cmul _).2, fun i j ne e x => by simp [b n i j ne (by simpa using e)], by
    --> ⊢ ∫ (x : Fin N → Space), (fun x => (√(Nm (u n)))⁻¹ * u n x) x ^ 2 = 1
    simp only [mul_pow, integral_const_mul, inv_pow, sq_sqrt e.le]; /-> ⊢ (Nm (u n))⁻¹ * ∫ (a : Fin N → Space), u n a ^ 2 = 1 -/ exact inv_mul_cancel₀ e.ne'⟩
  --> this : δ ≤ Q (ee e3) V (fun x => (√(Nm (u n)))⁻¹ * u n x) fun x => (√(Nm (u n)))⁻¹ * u n x
  rwa [Q_cmul, Q_symm, Q_cmul, ← mul_assoc, ← sq, inv_pow, sq_sqrt e.le, le_inv_mul_iff₀' e] at this

def ins (i : Fin (N + 1)) (z : Space) (X : Conf N) : Conf (N + 1) := Fin.insertNth i z X
@[simp] lemma ins_same (i z) (X : Conf N) : ins i z X i = z := by simp [ins]
@[simp] lemma ins_succ (i z j) (X : Conf N) : ins i z X (i.succAbove j) = X j := by simp [ins]
lemma ins_mp (i : Fin (N + 1)) : MeasurePreserving (fun p : Space × Conf N => ins i p.1 p.2) (volume.prod volume) volume :=
  (volume_preserving_piFinSuccAbove (fun _ => Space) i).symm
lemma ins_emb (i : Fin (N + 1)) : MeasurableEmbedding (fun p : Space × Conf N => ins i p.1 p.2) :=
  (MeasurableEquiv.piFinSuccAbove (fun _ => Space) i).symm.measurableEmbedding
lemma li_slice {F : Conf (N + 1) → ℝ} (m : Measurable F) (i) {k : Space → ℝ} (hk : Integrable k) (h : ∀ X, ∃ y, ∀ z, F (ins i z X) = k (z - y)) : LI F := by
  choose y hy using h
  --> y : Conf N → Space;  hy : ∀ (X : Conf N) (z : Space), F (ins i z X) = k (z - y X)
  refine locallyIntegrable_iff.2 fun K hK => ?_
  --> K : Set (Conf (N + 1));  hK : IsCompact K  ⊢ IntegrableOn F K volume
  rw [← (ins_mp i).integrableOn_comp_preimage (ins_emb i)]
  --> ⊢ IntegrableOn (F ∘ fun p => ins i p.1 p.2) ((fun p => ins i p.1 p.2) ⁻¹' K) (volume.prod volume)
  have c := hK.image (f := fun x j => x (i.succAbove j)) (by fun_prop)
  --> c : IsCompact ((fun x j => x (i.succAbove j)) '' K)
  refine IntegrableOn.mono_set (t := univ ×ˢ ((fun x j => x (i.succAbove j)) '' K)) ?_ fun p hp => ⟨trivial, _, hp, by simp⟩
  --> ⊢ IntegrableOn (F ∘ fun p => ins i p.1 p.2) (univ ×ˢ ((fun x j => x (i.succAbove j)) '' K)) (volume.prod volume)
  rw [IntegrableOn, ← Measure.prod_restrict, Measure.restrict_univ, integrable_prod_iff' (m.comp (ins_emb i).measurable).aestronglyMeasurable]
  --> ⊢ (∀ᵐ (y : Conf N) ∂volume.restrict …, Integrable (fun x => (F ∘ fun p => ins i p.1 p.2) (x, y)) volume) ∧ Integrable (fun y => ∫ (x : Space), ‖(F ∘ fun p => ins i p.1 p.2) (x, y)‖ ∂volume) (volume.restrict ((fun x j => x (i.succAbove j)) '' K))
  simp only [Function.comp, hy, integral_sub_right_eq_self (fun z => ‖k z‖)]
  --> ⊢ (∀ᵐ (y_1 : Conf N) ∂…, Integrable (fun x => k (x - y y_1)) volume) ∧ Integrable (fun y => ∫ (x : Space), ‖k x‖ ∂volume) …
  exact ⟨.of_forall fun _ => hk.comp_sub_right _, LocallyIntegrable.integrableOn_isCompact (LI.const _) c⟩
@[fun_prop] lemma KR_m (R : ℝ) : Measurable (KR R) := cut_m (by fun_prop)
lemma li_KR {R : ℝ} (hR : 0 < R) (i j : Fin N) : LI (fun x : Conf N => KR R ‖x i - x j‖) := by
  cases N with
  --> i j : Fin 0
  | zero => exact i.elim0
  | succ N =>
  --> i j : Fin (N + 1)
  cases j using Fin.succAboveCases i with
  --> ⊢ LI fun x => KR R ‖x i - x i‖
  | x => simpa using LI.const _
  --> j : Fin N  ⊢ LI fun x => KR R ‖x i - x (i.succAbove j)‖
  | p j => exact li_slice (by fun_prop) i (KR_int hR 0).1 fun X => ⟨X j, by simp⟩
@[fun_prop] lemma li_cb (i j : Fin N) : LI (fun x : Conf N => cb (x i - x j)) := by
  have : LB (fun x : Conf N => 1 / max ‖x i - x j‖ 1) := ⟨by fun_prop, fun _ => ⟨1, fun x _ => by
    --> x✝¹ : ℝ;  x : Conf N;  x✝ : ‖x‖ ≤ x✝¹  ⊢ ‖(fun x => 1 / max ‖x i - x j‖ 1) x‖ ≤ 1
    rw [norm_of_nonneg (by positivity)]; /-> ⊢ (fun x => 1 / max ‖x i - x j‖ 1) x ≤ 1 -/ exact div_le_self zero_le_one (by simp)⟩⟩
  simpa only [KR_eq, sub_add_cancel, cb] using this.li.add (li_KR one_pos i j)
variable {β γ : Space → ℝ}
lemma Den.lb (h : Den β) (i : Fin N) : LB (fun x : Conf N => pot β (x i)) := ⟨h.pm.comp (by fun_prop), fun _ => ⟨_, fun _ _ => h.pb.choose_spec _⟩⟩
def VV (β : Space → ℝ) (x : Conf N) : ℝ := (∑ i, ∑ j, cb (x i - x j)) / 2 - ∑ i, pot β (x i)
lemma Den.vv (h : Den β) : Pot (VV (N := N) β) := by
  refine ⟨LI.sub (by fun_prop) (LI.sum _ fun i => (h.lb i).li), fun p x => ?_, ?_⟩
  --> p : Equiv.Perm (Fin N);  x : Fin N → Space  ⊢ VV β (x ∘ ⇑p) = VV β x
  · unfold VV; congr 1
    --> ⊢ (∑ i, ∑ j, cb ((x ∘ ⇑p) i - (x ∘ ⇑p) j)) / 2 = (∑ i, ∑ j, cb (x i - x j)) / 2
    · congr 1; /-> ⊢ ∑ i, ∑ j, cb ((x ∘ ⇑p) i - (x ∘ ⇑p) j) = ∑ i, ∑ j, cb (x i - x j) -/ exact Fintype.sum_equiv p _ _ fun _ => Fintype.sum_equiv p _ _ fun _ => rfl
    --> ⊢ ∑ i, pot β ((x ∘ ⇑p) i) = ∑ i, pot β (x i)
    · exact Fintype.sum_equiv p _ _ fun _ => rfl
  --> ⊢ ∃ c, ∀ (x : Conf N), c ≤ VV β x
  · obtain ⟨C, hC⟩ := h.pb
    --> C : ℝ;  hC : ∀ (x : Space), ‖pot β x‖ ≤ C
    exact ⟨0 - ∑ i : Fin N, C, fun x => sub_le_sub (by unfold cb; positivity) (Finset.sum_le_sum fun _ _ => (le_abs_self _).trans (hC _))⟩
lemma VV_ins (i z) (X : Conf N) : VV β (ins i z X) = VV β X + ∑ j, cb (z - X j) - pot β z := by
  simp [VV, Fin.sum_univ_succAbove _ i, Finset.sum_add_distrib, cb_rev _ z, show cb 0 = 0 by simp [cb]]; /-> ⊢ (∑ x, cb (z - X x) + (∑ x, cb (z - X x) + ∑ x, ∑ x_1, cb (X x - X x_1))) / 2 - (pot β z + ∑ x, pot β (X x)) = (∑ x, ∑ x_1, cb (X x - X x_1)) / 2 - ∑ x, pot β (X x) + ∑ x, cb (z - X x) - pot β z -/ ring
lemma VV_sub (h : Den β) (k : Den γ) (X : Conf N) : VV (fun t => β t - γ t) X = VV β X + ∑ j, pot γ (X j) := by
  simp [VV, pot_sub h k]; /-> ⊢ (∑ i, ∑ j, cb (X i - X j)) / 2 - (∑ x, pot β (X x) - ∑ x, pot γ (X x)) = (∑ i, ∑ j, cb (X i - X j)) / 2 - ∑ x, pot β (X x) + ∑ x, pot γ (X x) -/ ring
lemma ae_r (L : Conf N →L[ℝ] Space) (hL : Function.Surjective L) (y : Space) {P : ℝ → Prop} (h : ∀ᶠ r in cofinite, 0 < r → P r) :
    ∀ᵐ x, 0 < ‖L x - y‖ ∧ P ‖L x - y‖ := by
  have k : ∀ c : ℝ, ∀ᵐ x, ‖L x - y‖ ≠ c := fun c => by
    --> c : ℝ  ⊢ ∀ᵐ (x : Conf N), ‖L x - y‖ ≠ c
    simpa using (ae_comp_linearMap_mem_iff L.toLinearMap volume volume hL (Metric.isClosed_sphere (x := y) (ε := c)).measurableSet.compl).2 (compl_mem_ae_iff.2 (Measure.addHaar_sphere _ _ _))
  filter_upwards [k 0, (eventually_all_finite (eventually_cofinite.1 h)).2 fun c _ => k c] with x a b
  --> x : Conf N;  a : ‖L x - y‖ ≠ 0;  b : ∀ (i : ℝ), ¬(0 < i → P i) → ‖L x - y‖ ≠ i
  have := (norm_nonneg _).lt_of_ne' a
  --> this : 0 < ‖L x - y‖
  exact ⟨this, by_contra fun n => b _ (fun h => n (h this)) rfl⟩
lemma ins_line (i z) (X : Conf N) (t : ℝ) (j k) : ins i z X + t • ee e3 (i.succAbove j, k) = ins i z (X + t • ee e3 (j, k)) := by
  funext l; /-> l : Fin (N + 1)  ⊢ (ins i z X + t • ee e3 (i.succAbove j, k)) l = ins i z (X + t • ee e3 (j, k)) l -/ cases l using Fin.succAboveCases i <;> simp [ee, Pi.single_apply]
lemma ins_line' (i z) (X : Conf N) (t : ℝ) (k) : ins i z X + t • ee e3 (i, k) = ins i (z + t • e3 k) X := by
  funext l; /-> l : Fin (N + 1)  ⊢ (ins i z X + t • ee e3 (i, k)) l = ins i (z + t • e3 k) X l -/ cases l using Fin.succAboveCases i <;> simp [ee, Pi.single_apply]
def kin (f : Conf N → ℝ) (i : Fin N) (x : Conf N) : ℝ := (∑ k, D f (ee e3 (i, k)) x ^ 2) / 2
lemma qd_kin (x) : qd (ee e3) V f f x = ∑ i, kin f i x + V x * f x ^ 2 := by
  simp only [qd, kin, Fintype.sum_prod_type, sq, Finset.sum_div]
lemma kin_ins (F : Conf (N + 1) → ℝ) (i z j X) : kin F (Fin.succAbove i j) (ins i z X) = kin (fun X => F (ins i z X)) j X := by
  simp only [kin, D, lineDeriv, ins_line]
lemma Test.ins {F : Conf (N + 1) → ℝ} (h : Test F) (i z) : Test (fun X => F (ins i z X)) := by
  have : Isometry (J.ins i z) := Isometry.of_dist_eq fun X Y => by simp [J.ins]
  exact ⟨h.1.comp this.lipschitz.locallyLipschitz, h.2.comp_isClosedEmbedding this.isClosedEmbedding⟩
lemma ins_swap (i z) (X : Conf N) (a b) : ins i z (X ∘ Equiv.swap a b) = ins i z X ∘ Equiv.swap (i.succAbove a) (i.succAbove b) := by
  funext l; cases l using Fin.succAboveCases i
  · simp [Equiv.swap_apply_def]
  · simp [Fin.succAbove_right_injective.swap_apply]
lemma Anti.ins {F : Conf (N + 1) → ℝ} {σ} (h : Anti σ F) (i z) : Anti (fun j => σ (Fin.succAbove i j)) (fun X => F (ins i z X)) :=
  fun a b n e X => by simp only [ins_swap]; /-> ⊢ F (J.ins i z X ∘ ⇑(Equiv.swap (i.succAbove a) (i.succAbove b))) = -F (J.ins i z X) -/ exact h _ _ (by simpa) e _
lemma slice_nn {F : Conf (N + 1) → ℝ} (i) (h : ∀ z, 0 ≤ ∫ X, F (ins i z X)) : 0 ≤ ∫ x, F x := by
  by_cases I : Integrable F
  --> I : Integrable F volume
  · rw [← (ins_mp i).integral_comp (ins_emb i)]
    --> ⊢ 0 ≤ ∫ (x : Space × Conf N), F (ins i x.1 x.2) ∂volume.prod volume
    exact (integral_nonneg h).trans_eq (integral_prod _ ((ins_mp i).integrable_comp_of_integrable I)).symm
  --> I : ¬Integrable F volume
  · rw [integral_undef I]
end Fermi

/-! Inserting an electron in place of a static charge. -/
section Insert
variable {N : ℕ} {σ : Fin N → Bool} {f V W : Conf N → ℝ} {β γ ζ : Space → ℝ}
lemma Den.li (h : Den β) (i : Fin N) : LI (fun x : Conf N => β (x i)) := LB.li ⟨h.m.comp (by fun_prop), fun _ => ⟨_, fun _ _ => h.b.choose_spec _⟩⟩
lemma Q_mono (hf : Test f) (hV : LI V) (hW : LI W) (h : ∀ᵐ x, V x ≤ W x) : Q (ee e3) V f f ≤ Q (ee e3) W f f := by
  rw [Q_pot hV hf, Q_pot hW hf]; /-> ⊢ Q (ee e3) (fun x => 0) f f + Ex f V ≤ Q (ee e3) (fun x => 0) f f + Ex f W -/ linarith [Ex_mono hf hV hW h]
lemma Q_addV (hf : Test f) (hV : LI V) (hW : LI W) : Q (ee e3) (fun x => V x + W x) f f = Q (ee e3) V f f + Ex f W := by
  rw [Q_pot hV hf, Q_pot (hV.add hW) hf, Ex_add hf hV hW]; /-> ⊢ Q (ee e3) (fun x => 0) f f + (Ex f V + Ex f W) = Q (ee e3) (fun x => 0) f f + Ex f V + Ex f W -/ ring
lemma Pos.mono (P : Pos V) (hV : LI V) (hW : LI W) (h : ∀ᵐ x, V x ≤ W x) : Pos W := fun σ f hf a => (P σ f hf a).trans (Q_mono hf hV hW h)
lemma Q_avg (hf : Test f) (F : Sph → Conf N → ℝ) (m : Measurable (Function.uncurry F)) (l : ∀ w, LI (F w)) (c : ℝ) (lo : ∀ w x, c ≤ F w x)
    (hV : LI V) (h : ∀ x, ∃ v, HI sp (F · x) v ∧ v ≤ V x) (P : ∀ w, 0 ≤ Q (ee e3) (F w) f f) : 0 ≤ Q (ee e3) V f f := by
  choose v hv hl using h
  --> v : Conf N → ℝ;  hv : ∀ (x : Conf N), HI sp (fun x_1 => F x_1 x) (v x)
  --> hl : ∀ (x : Conf N), v x ≤ V x
  have fm := hf.1.cont.measurable
  --> fm : Measurable f
  have k : ∀ x, HI sp (fun w => (F w x - c) * f x ^ 2) ((v x - c) * f x ^ 2) := fun x => (((hv x).sub (HI.const c)).cmul (f x ^ 2)).to (fun _ => by ring) (by ring)
  have n : ∀ w x, 0 ≤ (F w x - c) * f x ^ 2 := fun w x => mul_nonneg (sub_nonneg.2 (lo w x)) (sq_nonneg _)
  have m2 : AEStronglyMeasurable (fun p : Sph × Conf N => (F p.1 p.2 - c) * f p.2 ^ 2) (sp.prod volume) := Measurable.aestronglyMeasurable (by fun_prop)
  have le : ∀ x, ∫ w, (F w x - c) * f x ^ 2 ∂sp ≤ (V x - c) * f x ^ 2 := fun x => by rw [(k x).2]; gcongr; /-> x : Conf N  ⊢ v x ≤ V x -/ exact hl x
  have i := hf.intV (hV.sub (LI.const c))
  --> i : Integrable (fun x => (V x - c) * f x ^ 2) volume
  have I := (integrable_prod_iff' m2).2 ⟨.of_forall fun x => (k x).1, i.mono' m2.norm.prod_swap.integral_prod_right' (.of_forall fun x => by
    --> x : Conf N
    --> ⊢ ‖∫ (x_1 : ↑Sph), ‖(F (x_1, x).1 (x_1, x).2 - c) * f (x_1, x).2 ^ 2‖ ∂sp‖ ≤ (V x - c) * f x ^ 2
    simp only [norm_of_nonneg (n _ _)]; rw [norm_of_nonneg (integral_nonneg (n · x))]; /-> ⊢ ∫ (x_1 : ↑Sph), (F x_1 x - c) * f x ^ 2 ∂sp ≤ (V x - c) * f x ^ 2 -/ exact le x)⟩
  --> I : Integrable (fun p => (F p.1 p.2 - c) * f p.2 ^ 2) (sp.prod volume)
  have a := (HI.const (-Q (ee e3) (fun _ => 0) f f - c * Nm f)).le (HI.of I.integral_prod_left) (.of_forall fun w => by
    --> w : ↑Sph
    --> ⊢ -Q (ee e3) (fun x => 0) f f - c * Nm f ≤ ∫ (y : Conf N), (F (w, y).1 (w, y).2 - c) * f (w, y).2 ^ 2
    change _ ≤ Ex f (fun x => F w x - c)
    --> ⊢ -Q (ee e3) (fun x => 0) f f - c * Nm f ≤ Ex f fun x => F w x - c
    rw [Ex_sub hf (l w) (LI.const c), Ex_const]; /-> ⊢ -Q (ee e3) (fun x => 0) f f - c * Nm f ≤ Ex f (F w) - c * Nm f -/ linarith [P w, Q_pot (e := ee e3) (l w) hf])
  --> a : -Q (ee e3) (fun x => 0) f f - c * Nm f ≤ ∫ (x : ↑Sph), ∫ (y : Conf N), (F (x, y).1 (x, y).2 - c) * f (x, y).2 ^ 2 ∂sp
  rw [← integral_prod _ I, integral_prod_symm _ I] at a
  --> a : … ≤ ∫ (y : Conf N), ∫ (x : ↑Sph), … ∂sp
  have b : _ ≤ Ex f (fun x => V x - c) := a.trans (integral_mono I.integral_prod_right i le)
  --> b : -Q (ee e3) (fun x => 0) f f - c * Nm f ≤ Ex f fun x => V x - c
  rw [Ex_sub hf hV (LI.const c), Ex_const] at b; rw [Q_pot hV hf]; /-> b : -Q (ee e3) (fun x => 0) f f - c * Nm f ≤ Ex f V - c * Nm f  ⊢ 0 ≤ Q (ee e3) (fun x => 0) f f + Ex f V -/ linarith
lemma exists_inf {Y : Type} (V : Y → Conf N → ℝ) (l : ∀ y, LI (V y)) (c0 c1 : ℝ) (h0 : ∀ y x, c0 ≤ V y x) (h1 : ¬ ∀ y, Pos (fun x => V y x - c1)) :
    ∃ c ≤ c1, (∀ y, Pos (fun x => V y x - c)) ∧ ∀ δ > 0, ¬ ∀ y, Pos (fun x => V y x - c - δ) := by
  let s := {c | ∀ y, Pos (fun x => V y x - c)}
  have ne : s.Nonempty := ⟨c0, fun y _ _ _ _ => Q_nn fun x => sub_nonneg.2 (h0 y x)⟩
  have ub : c1 ∈ upperBounds s := fun c h => by
    --> c : ℝ;  h : c ∈ s  ⊢ c ≤ c1
    contrapose! h1
    --> h1 : c1 < c  ⊢ ∀ (y : Y), Pos fun x => V y x - c1
    exact fun y => (h y).mono (by fun_prop) (by fun_prop) (.of_forall fun x => by linarith)
  have cl : IsClosed s := by
    simp only [s, Pos, setOf_forall]
    --> ⊢ IsClosed (⋂ i, ⋂ i_1, ⋂ i_2, ⋂ (_ : Test i_2), ⋂ (_ : Anti i_1 i_2), {x | 0 ≤ Q (ee e3) (fun x_1 => V i x_1 - x) i_2 i_2})
    refine isClosed_iInter fun y => isClosed_iInter fun _ => isClosed_iInter fun f => isClosed_iInter fun hf => isClosed_iInter fun _ => ?_
    --> y : Y;  x✝¹ : Fin N → Bool;  f : Conf N → ℝ;  hf : Test f;  x✝ : Anti x✝¹ f
    --> ⊢ IsClosed {x | 0 ≤ Q (ee e3) (fun x_1 => V y x_1 - x) f f}
    simp only [Q_shift (l y) hf]; /-> ⊢ IsClosed {x | 0 ≤ Q (ee e3) (V y) f f - x * Nm f} -/ exact isClosed_le (by fun_prop) (by fun_prop)
  have m := cl.csSup_mem ne ⟨_, ub⟩
  --> m : sSup s ∈ s
  refine ⟨_, ub m, m, fun δ d0 h => ?_⟩
  --> δ : ℝ;  d0 : δ > 0;  h : ∀ (y : Y), Pos fun x => V y x - sSup s - δ  ⊢ False
  simp only [sub_sub] at h
  --> h : ∀ (y : Y), Pos fun x => V y x - (sSup s + δ)
  linarith [le_csSup ⟨_, ub⟩ h]
lemma dot_e3 (z : Space) (k) : inner ℝ z (e3 k) = z k := by simp [e3, EuclideanSpace.inner_single_right]
lemma nsq (z : Space) : ‖z‖ ^ 2 = z 0 ^ 2 + z 1 ^ 2 + z 2 ^ 2 := by simp [EuclideanSpace.norm_sq_eq, Fin.sum_univ_three]
lemma unit3 {z : Space} (h : 0 < ‖z‖) : ∑ k, (z k / ‖z‖) ^ 2 = 1 := by rw [Fin.sum_univ_three]; field_simp; /-> ⊢ z.ofLp 0 ^ 2 + z.ofLp 1 ^ 2 + z.ofLp 2 ^ 2 = ‖z‖ ^ 2 -/ rw [nsq]
lemma ae_off (y : Space) : ∀ᵐ X : Conf N, ∀ j, 0 < ‖X j - y‖ := ae_all_iff.2 fun j =>
  (ae_r (.proj j) (fun z => ⟨fun _ => z, rfl⟩) y (P := fun _ => True) (by simp)).mono fun _ h => h.1
structure Near (a : ℝ) (σ : Fin N → Bool) (b : Bool) (y : Space) (d : Conf N → ℝ) : Prop where
  top : ∀ X, d X ≤ a
  le : ∀ X j, σ j = b → d X ≤ ‖X j - y‖
  eq : ∀ X, d X = a ∨ d X < a ∧ ∃ j, σ j = b ∧ d X = ‖X j - y‖
lemma near_ex (a σ b y) : ∃ d : Conf N → ℝ, Near a σ b y d := by
  have : ∀ (s : Finset (Fin N)) (r : Fin N → ℝ), ∃ d, d ≤ a ∧ (∀ j ∈ s, d ≤ r j) ∧ (d = a ∨ d < a ∧ ∃ j ∈ s, d = r j) := fun s r => by
    --> s : Finset (Fin N);  r : Fin N → ℝ
    --> ⊢ ∃ d ≤ a, (∀ j ∈ s, d ≤ r j) ∧ (d = a ∨ d < a ∧ ∃ j ∈ s, d = r j)
    induction s using Finset.induction with
    --> ⊢ ∃ d ≤ a, (∀ j ∈ ∅, d ≤ r j) ∧ (d = a ∨ d < a ∧ ∃ j ∈ ∅, d = r j)
    | empty => exact ⟨a, by simp⟩
    | insert i s _ ih =>
      --> i : Fin N;  a✝ : i ∉ s;  ih : ∃ d ≤ a, (∀ j ∈ s, d ≤ r j) ∧ (d = a ∨ d < a ∧ ∃ j ∈ s, d = r j)
      --> ⊢ ∃ d ≤ a, (∀ j ∈ insert i s, d ≤ r j) ∧ (d = a ∨ d < a ∧ ∃ j ∈ insert i s, d = r j)
      obtain ⟨d, h⟩ := ih
      --> d : ℝ;  h : d ≤ a ∧ (∀ j ∈ s, d ≤ r j) ∧ (d = a ∨ d < a ∧ ∃ j ∈ s, d = r j)
      by_cases k : d ≤ r i
      --> k : d ≤ r i
      · exact ⟨d, by grind⟩
      --> k : ¬d ≤ r i
      · exact ⟨r i, by grind, by grind, .inr ⟨by grind, i, by simp⟩⟩
  choose d h1 h2 h3 using fun X : Conf N => this {j | σ j = b} (‖X · - y‖)
  --> d : Conf N → ℝ;  h1 : ∀ (X : Conf N), d X ≤ a
  --> h2 : ∀ (X : Conf N), ∀ j ∈ {j | σ j = b}, d X ≤ ‖X j - y‖
  --> h3 : ∀ (X : Conf N), d X = a ∨ d X < a ∧ ∃ j ∈ {j | σ j = b}, d X = ‖X j - y‖
  exact ⟨d, h1, by simpa using h2, by simpa using h3⟩
section
variable {a : ℝ} {b : Bool} {y : Space} {d : Conf N → ℝ} (h : Near a σ b y d)
include h
lemma Near.mem (ha : 0 ≤ a) (X) : d X ∈ Icc 0 a := ⟨by rcases h.eq X with e | ⟨-, j, -, e⟩ <;> simp [e, ha], h.top X⟩
lemma Near.lip : LipschitzWith 1 d := .of_le_add fun X Y => by
  --> ⊢ d X ≤ d Y + dist X Y
  rcases h.eq Y with e | ⟨-, j, k, e⟩
  --> e : d Y = a
  · linarith [h.top X, dist_nonneg (x := X) (y := Y)]
  --> j : Fin N;  k : σ j = b;  e : d Y = ‖Y j - y‖
  · linarith [h.le X j k, dist_le_pi_dist X Y j, dist_eq_norm (X j) (Y j), norm_sub_le_norm_sub_add_norm_sub (X j) (Y j) y]
lemma Near.sy : Symm σ d := fun p hp X => by
  --> ⊢ d (X ∘ ⇑p) = d X
  apply le_antisymm
  --> ⊢ d (X ∘ ⇑p) ≤ d X
  · rcases h.eq X with e | ⟨-, j, k, e⟩ <;> rw [e]
    --> e : d X = a  ⊢ d (X ∘ ⇑p) ≤ a
    · exact h.top _
    --> j : Fin N;  k : σ j = b;  e : d X = ‖X j - y‖  ⊢ d (X ∘ ⇑p) ≤ ‖X j - y‖
    · simpa using h.le (X ∘ p) (p.symm j) (by rw [← hp]; /-> ⊢ σ (p ((Equiv.symm p) j)) = b -/ simpa)
  --> ⊢ d X ≤ d (X ∘ ⇑p)
  · rcases h.eq (X ∘ p) with e | ⟨-, j, k, e⟩ <;> rw [e]
    --> e : d (X ∘ ⇑p) = a  ⊢ d X ≤ a
    · exact h.top _
    --> j : Fin N;  k : σ j = b;  e : d (X ∘ ⇑p) = ‖(X ∘ ⇑p) j - y‖  ⊢ d X ≤ ‖(X ∘ ⇑p) j - y‖
    · exact h.le X (p j) (by rwa [hp])
lemma Near.grad (X) (h0 : ∀ j, 0 < ‖X j - y‖) (hd : ∀ v, HD d (D d v X) v X) :
    d X = a ∧ ∑ p, D d (ee e3 p) X ^ 2 = 0 ∨ d X < a ∧ ∃ j, σ j = b ∧ d X = ‖X j - y‖ ∧ ∑ p, D d (ee e3 p) X ^ 2 = 1 := by
  rcases h.eq X with e | ⟨l, j, k, e⟩
  --> e : d X = a
  · exact .inl ⟨e, Finset.sum_eq_zero fun p _ => by rw [D_max fun _ => (h.top _).trans e.ge]; /-> p : Fin N × Fin 3;  x✝ : p ∈ Finset.univ  ⊢ 0 ^ 2 = 0 -/ simp⟩
  --> l : d X < a;  j : Fin N;  k : σ j = b;  e : d X = ‖X j - y‖
  refine .inr ⟨l, j, k, e, ?_⟩
  --> ⊢ ∑ p, D d (ee e3 p) X ^ 2 = 1
  have : ∀ v, D d v X = inner ℝ (X j - y) (v j) / ‖X j - y‖ := fun v => by
    --> v : Conf N  ⊢ D d v X = inner ℝ (X j - y) (v j) / ‖X j - y‖
    rw [← sub_eq_zero, ← ((hd v).sub (hd_norm (f := fun X : Conf N => X j - y) (w := v j) (fun t => by simp; abel) (h0 j))).eq]
    --> ⊢ D (fun x => d x - ‖x j - y‖) v X = 0
    exact D_max fun t => by linarith [h.le (X + t • v) j k]
  simp only [this, Fintype.sum_prod_type]
  --> ⊢ ∑ x, ∑ y_1, (inner ℝ (X j - y) (ee e3 (x, y_1) j) / ‖X j - y‖) ^ 2 = 1
  rw [Fintype.sum_eq_single j fun i n => by simp [ee, n.symm]]
  --> ⊢ ∑ y_1, (inner ℝ (X j - y) (ee e3 (j, y_1) j) / ‖X j - y‖) ^ 2 = 1
  simp only [ee, Pi.single_eq_same, dot_e3, unit3 (h0 j)]
end
lemma hd_ite {p q u v : ℝ → ℝ} {r a b : ℝ} (hu : Continuous u) (hv : Continuous v) (n : u r ≠ v r) (hp : u r < v r → HasDerivAt p a r) (hq : v r < u r → HasDerivAt q b r) :
    HasDerivAt (fun r => if u r < v r then p r else q r) (if u r < v r then a else b) r := by
  rcases n.lt_or_gt with l | l
  --> l : u r < v r
  · rw [if_pos l]; /-> ⊢ HasDerivAt (fun r => if u r < v r then p r else q r) a r -/ exact (hp l).congr_of_eventuallyEq ((hu.continuousAt.eventually_lt hv.continuousAt l).mono fun _ h => if_pos h)
  --> l : v r < u r
  · rw [if_neg l.not_gt]; /-> ⊢ HasDerivAt (fun r => if u r < v r then p r else q r) b r -/ exact (hq l).congr_of_eventuallyEq ((hv.continuousAt.eventually_lt hu.continuousAt l).mono fun _ h => if_neg h.not_gt)
lemma cut_min {a : ℝ} {p : ℝ → ℝ} (h : p a = 0) (r) : cut a p r = p (min r a) := by
  unfold cut; split_ifs with k; simp [k.le]; /-> k : ¬r < a  ⊢ 0 = p (min r a) -/ simp [not_lt.1 k, h]
lemma cut_rd (a p) (t y : Space) : cut a p ‖t - y‖ = 4 * π * rd a p y t := by unfold rd; /-> ⊢ cut a p ‖t - y‖ = 4 * π * ((4 * π)⁻¹ * cut a p ‖t - y‖) -/ field_simp
lemma rd_symm (a p) (t y : Space) : rd a p y t = rd a p t y := by rw [rd, rd, norm_sub_rev]
lemma cut_nn {a : ℝ} {p : ℝ → ℝ} (h : ∀ r ∈ Icc 0 a, 0 ≤ p r) (z : Space) : 0 ≤ cut a p ‖z‖ := by
  unfold cut; split_ifs with k; exact h _ ⟨norm_nonneg _, k.le⟩; /-> k : ¬‖z‖ < a  ⊢ 0 ≤ 0 -/ rfl
/-- An upper bound for `4πρ`. -/
def ka : ℝ := 0.33817481
structure Cert where
  (a La C η Sb : ℝ)
  (G Gs Gd : ℝ → ℝ → ℝ)
  (S p m A : ℝ → ℝ)
  a0 : 0 ≤ a
  La0 : 0 < La
  η0 : 0 < η
  gl : ContDiff ℝ 1 fun q : ℝ × ℝ => G q.1 q.2
  gsc : ∀ d, Continuous (Gs d)
  gdc : ∀ d, Continuous (Gd d)
  gs : ∀ d s, HasDerivAt (G d) (Gs d s) s
  gd : ∀ d s, HasDerivAt (G · s) (Gd d s) d
  g0 : ∀ d, G d d = 0
  se : ∀ d, mom 2 (fun s => G d s ^ 2) d = S d
  sl : ContDiff ℝ 1 S
  sd : ∀ d, HasDerivAt S (2 * mom 2 (fun s => G d s * Gd d s) d) d
  sb : ∀ d ∈ Icc 0 a, S d ≤ Sb
  pl : LL p
  p0 : p a = 0
  p1 : mom 2 p a = 1
  K0 : ∀ r, 0 < r → 0 ≤ Kf a p r
  K1 : ∀ r, 0 < r → r < 1 / 2 → 1 ≤ Kf a p r
  mc : Continuous m
  m0 : ∀ r ∈ Icc 0 a, 0 ≤ m r
  hA : ∀ d, A d = mom 2 (fun s => Gs d s ^ 2) d / 2 - C * S d + ka * (La - (S d * mom 4 p a - mom 4 (fun s => G d s ^ 2) d) / 6) + 3 * η
  hk : ∀ d ∈ Icc 0 a, ∀ r, 0 < r → 0 ≤ La * cut a p r - cut a m r - (S d * Kf a p r - Kf d (fun s => G d s ^ 2) r)
  A0 : A a ≤ 0
  A1 : ∀ d, 0 < d → d < a → A d + mom 2 (fun s => Gd d s ^ 2) d / 2 ≤ La * p d + m d - S d * Kf a p d
namespace Cert
variable (c : Cert) {b : Bool} {y : Space} {d : Conf N → ℝ}
lemma gc (d : ℝ) : Continuous (c.G d) := continuous_iff_continuousAt.2 fun s => (c.gs d s).continuousAt
def tr (y : Space) (d f : Conf N → ℝ) (x : Conf (N + 1)) : ℝ := cut (d (Fin.tail x)) (c.G (d (Fin.tail x))) ‖x 0 - y‖ * f (Fin.tail x)
lemma tr_ins (z X) : c.tr y d f (ins 0 z X) = cut (d X) (c.G (d X)) ‖z - y‖ * f X := by simp [tr, ins]
lemma tr_ne {x} (h : c.tr y d f x ≠ 0) : ‖x 0 - y‖ < d (Fin.tail x) := by contrapose h; /-> h : ¬‖x 0 - y‖ < d (Fin.tail x)  ⊢ c.tr y d f x = 0 -/ simp [tr, cut, h]
lemma tr_test (h : Near c.a σ b y d) (hf : Test f) : Test (c.tr y d f) := by
  constructor
  --> ⊢ LL (c.tr y d f)
  · have t : LL (fun x : Conf (N + 1) => Fin.tail x) := LL.of (by unfold Fin.tail; /-> ⊢ ContDiff ℝ 1 fun x i => x i.succ -/ fun_prop)
    have dl := LL.comp h.lip.locallyLipschitz t
    --> dl : LL fun x => d (Fin.tail x)
    unfold tr; simp only [cut_min (c.g0 _)]
    --> ⊢ LL fun x => c.G (d (Fin.tail x)) (min ‖x 0 - y‖ (d (Fin.tail x))) * f (Fin.tail x)
    exact ((LL.of c.gl).comp (LocallyLipschitz.prodMk dl (LL.min (f := fun x : Conf (N + 1) => ‖x 0 - y‖) (by fun_prop) dl))).mul (hf.1.comp t)
  --> ⊢ HasCompactSupport (c.tr y d f)
  · refine HasCompactSupport.of_support_subset_isCompact (((isCompact_closedBall y c.a).prod hf.2).image (f := fun p => ins 0 p.1 p.2) (by unfold ins; fun_prop)) fun x hx => ?_
    --> x : Conf (N + 1);  hx : x ∈ Function.support (c.tr y d f)
    --> ⊢ x ∈ (fun p => ins 0 p.1 p.2) '' Metric.closedBall y c.a ×ˢ tsupport f
    exact ⟨(x 0, Fin.tail x), ⟨mem_closedBall_iff_norm.2 ((c.tr_ne hx).le.trans (h.top _)), subset_tsupport _ (right_ne_zero_of_mul hx)⟩, by simp [ins]⟩
lemma tr_pos (h : Near c.a σ b y d) (hf : Test f) (an : Anti σ f) {U : Conf (N + 1) → ℝ} (hU : Pot U) (P : Pos U) :
    0 ≤ Q (ee e3) U (c.tr y d f) (c.tr y d f) := by
  have T := c.tr_test h hf
  --> T : Test (c.tr y d f)
  let τ : Fin (N + 1) → Bool := Fin.cons b σ
  obtain ⟨s, hs⟩ : ∃ s : Finset (Fin (N + 1)), ∀ j, j ∈ s ↔ j ≠ 0 ∧ τ j = τ 0 := ⟨Finset.univ.filter fun j => j ≠ 0 ∧ τ j = τ 0, by simp⟩
  have A := Lo_anti (f := c.tr y d f) hs fun i j hi hj n e x => by
    --> i j : Fin (N + 1);  hi : i ≠ 0;  hj : j ≠ 0;  n : i ≠ j;  e : τ i = τ j;  x : Fin (N + 1) → Space
    --> ⊢ c.tr y d f (x ∘ ⇑(Equiv.swap i j)) = -c.tr y d f x
    obtain ⟨i, rfl⟩ := Fin.exists_succAbove_eq hi
    --> i : Fin N;  hi : Fin.succAbove 0 i ≠ 0;  n : Fin.succAbove 0 i ≠ j;  e : τ (Fin.succAbove 0 i) = τ j
    --> ⊢ c.tr y d f (x ∘ ⇑(Equiv.swap (Fin.succAbove 0 i) j)) = -c.tr y d f x
    obtain ⟨j, rfl⟩ := Fin.exists_succAbove_eq hj
    --> j : Fin N;  hj : Fin.succAbove 0 j ≠ 0;  n : Fin.succAbove 0 i ≠ Fin.succAbove 0 j
    --> e : τ (Fin.succAbove 0 i) = τ (Fin.succAbove 0 j)
    --> ⊢ c.tr y d f (x ∘ ⇑(Equiv.swap (Fin.succAbove 0 i) (Fin.succAbove 0 j))) = -c.tr y d f x
    obtain ⟨z, X, rfl⟩ : ∃ z X, x = ins 0 z X := ⟨x 0, Fin.tail x, by simp [ins]⟩
    --> ⊢ c.tr y d f (ins 0 z X ∘ ⇑(Equiv.swap (Fin.succAbove 0 i) (Fin.succAbove 0 j))) = -c.tr y d f (ins 0 z X)
    have e : σ i = σ j := by simpa [τ] using e
    rw [← ins_swap, tr_ins, tr_ins, h.sy _ (swap_σ e), an i j (by simpa using n) e]; /-> ⊢ cut (d X) (c.G (d X)) ‖z - y‖ * -f X = -(cut (d X) (c.G (d X)) ‖z - y‖ * f X) -/ ring
  --> A : Anti τ (Lo s 0 (c.tr y d f))
  have q := P _ _ (T.lo s 0) A
  --> q : 0 ≤ Q (ee e3) U (Lo s 0 (c.tr y d f)) (Lo s 0 (c.tr y d f))
  rw [Q_Lo hU T hs A, Q_Lo1 hU.li T T, Finset.sum_eq_zero, sub_zero] at q
  --> q : 0 ≤ (1 + ↑s.card) * Q (ee e3) U (c.tr y d f) (c.tr y d f)
  · exact nonneg_of_mul_nonneg_right q (by positivity)
  --> q : 0 ≤ (1 + ↑s.card) * (Q (ee e3) U (c.tr y d f) (c.tr y d f) - ∑ j ∈ s, Q (ee e3) U (fun x => c.tr y d f (x ∘ ⇑(Equiv.swap 0 j))) (c.tr y d f))
  --> ⊢ ∀ x ∈ s, Q (ee e3) U (fun x_1 => c.tr y d f (x_1 ∘ ⇑(Equiv.swap 0 x))) (c.tr y d f) = 0
  intro j hj; rw [hs] at hj
  --> j : Fin (N + 1);  hj : j ≠ 0 ∧ τ j = τ 0
  --> ⊢ Q (ee e3) U (fun x => c.tr y d f (x ∘ ⇑(Equiv.swap 0 j))) (c.tr y d f) = 0
  obtain ⟨j, rfl⟩ := Fin.exists_succ_eq.2 hj.1
  --> j : Fin N;  hj : j.succ ≠ 0 ∧ τ j.succ = τ 0
  --> ⊢ Q (ee e3) U (fun x => c.tr y d f (x ∘ ⇑(Equiv.swap 0 j.succ))) (c.tr y d f) = 0
  have z : ∀ x, c.tr y d f (x ∘ Equiv.swap 0 j.succ) * c.tr y d f x = 0 := fun x => by
    --> x : Fin (N + 1) → Space  ⊢ c.tr y d f (x ∘ ⇑(Equiv.swap 0 j.succ)) * c.tr y d f x = 0
    by_contra n
    --> n : ¬c.tr y d f (x ∘ ⇑(Equiv.swap 0 j.succ)) * c.tr y d f x = 0  ⊢ False
    have u := (c.tr_ne (left_ne_zero_of_mul n)).trans_le (h.le _ j hj.2)
    --> u : ‖(x ∘ ⇑(Equiv.swap 0 j.succ)) 0 - y‖ < ‖Fin.tail (x ∘ ⇑(Equiv.swap 0 j.succ)) j - y‖
    have v := (c.tr_ne (right_ne_zero_of_mul n)).trans_le (h.le _ j hj.2)
    --> v : ‖x 0 - y‖ < ‖Fin.tail x j - y‖
    simp [Fin.tail] at u v; /-> v : ‖x 0 - y‖ < ‖x j.succ - y‖;  u : ‖x j.succ - y‖ < ‖x 0 - y‖ -/ linarith
  apply integral_eq_zero_of_ae
  --> ⊢ qd (ee e3) U (fun x => c.tr y d f (x ∘ ⇑(Equiv.swap 0 j.succ))) (c.tr y d f) =ᵐ[volume] 0
  have T' := T.pm (Equiv.swap 0 j.succ)
  --> T' : Test fun x => c.tr y d f (x ∘ ⇑(Equiv.swap 0 j.succ))
  filter_upwards [T'.1.ae, T.1.ae] with x u v
  --> x : Conf (N + 1)
  --> u : ∀ (v : Fin (N + 1) → Space), HD (fun x => c.tr y d f (x ∘ ⇑(Equiv.swap 0 j.succ))) (D (fun x => c.tr y d f (x ∘ ⇑(Equiv.swap 0 j.succ))) v x) v x
  --> v : ∀ (v : Conf (N + 1)), HD (c.tr y d f) (D (c.tr y d f) v x) v x
  --> ⊢ qd (ee e3) U (fun x => c.tr y d f (x ∘ ⇑(Equiv.swap 0 j.succ))) (c.tr y d f) x = 0 x
  simp [qd, z, (u _).disj (v _) T'.1.cont T.1.cont z]
lemma tr_qd (U) (z X) (z0 : 0 < ‖z - y‖) (z1 : ‖z - y‖ ≠ d X) (hd : ∀ v, HD d (D d v X) v X) (hf : ∀ v, HD f (D f v X) v X) :
    qd (ee e3) U (c.tr y d f) (c.tr y d f) (ins 0 z X) = cut (d X) (fun s => c.Gs (d X) s ^ 2 * f X ^ 2 / 2 +
      (∑ p, (c.Gd (d X) s * D d (ee e3 p) X * f X + c.G (d X) s * D f (ee e3 p) X) ^ 2) / 2 + U (ins 0 z X) * (c.G (d X) s * f X) ^ 2) ‖z - y‖ := by
  have h1 : ∀ k, D (c.tr y d f) (ee e3 (0, k)) (ins 0 z X) = f X * cut (d X) (c.Gs (d X)) ‖z - y‖ * ((z - y) k / ‖z - y‖) := fun k => by
    --> k : Fin 3
    --> ⊢ D (c.tr y d f) (ee e3 (0, k)) (ins 0 z X) = f X * cut (d X) (c.Gs (d X)) ‖z - y‖ * ((z - y).ofLp k / ‖z - y‖)
    simp only [D, lineDeriv, ins_line', tr_ins]
    --> ⊢ deriv (fun t => cut (d X) (c.G (d X)) ‖z + t • e3 k - y‖ * f X) 0 = …
    refine (((hd_norm (f := fun z => z - y) (v := e3 k) (w := e3 k) (fun t => by abel) z0).comp (hd_ite continuous_id continuous_const z1 (fun _ => c.gs (d X) _) (fun _ => hasDerivAt_const _ 0))).mul (HD.const (f X))).eq.trans ?_
    --> ⊢ (if id ‖z - y‖ < d X then c.Gs (d X) ‖z - y‖ else 0) * (inner ℝ (z - y) (e3 k) / ‖z - y‖) * f X + (if id ‖z - y‖ < d X then c.G (d X) ‖z - y‖ else 0) * 0 = …
    simp only [dot_e3, cut, id]; /-> ⊢ (if ‖z - y‖ < d X then c.Gs (d X) ‖z - y‖ else 0) * ((z - y).ofLp k / ‖z - y‖) * f X + (if ‖z - y‖ < d X then c.G (d X) ‖z - y‖ else 0) * 0 = (f X * if ‖z - y‖ < d X then c.Gs (d X) ‖z - y‖ else 0) * ((z - y).ofLp k / ‖z - y‖) -/ ring
  have h2 : ∀ j k, D (c.tr y d f) (ee e3 (Fin.succAbove 0 j, k)) (ins 0 z X) = cut (d X) (c.Gd (d X)) ‖z - y‖ * D d (ee e3 (j, k)) X * f X + cut (d X) (c.G (d X)) ‖z - y‖ * D f (ee e3 (j, k)) X := fun j k => by
    --> j : Fin N;  k : Fin 3
    --> ⊢ D (c.tr y d f) (ee e3 (Fin.succAbove 0 j, k)) (ins 0 z X) = cut (d X) (c.Gd (d X)) ‖z - y‖ * D d (ee e3 (j, k)) X * f X + cut (d X) (c.G (d X)) ‖z - y‖ * D f (ee e3 (j, k)) X
    rw [D, lineDeriv]; simp only [ins_line, tr_ins]
    --> ⊢ deriv (fun t => cut (d (X + t • ee e3 (j, k))) (c.G (d (X + t • ee e3 (j, k)))) ‖z - y‖ * f (X + t • ee e3 (j, k))) 0 = …
    exact (((hd _).comp (hd_ite (r := d X) continuous_const continuous_id z1 (fun _ => c.gd (d X) ‖z - y‖) (fun _ => hasDerivAt_const _ 0))).mul (hf _)).eq
  rw [qd_kin, Fin.sum_univ_succAbove _ 0]
  --> ⊢ kin (c.tr y d f) 0 (ins 0 z X) + ∑ i, kin (c.tr y d f) (Fin.succAbove 0 i) (ins 0 z X) + U (ins 0 z X) * c.tr y d f (ins 0 z X) ^ 2 = …
  simp only [kin, h1, h2, tr_ins, mul_pow, ← Finset.mul_sum, unit3 z0, ← Finset.sum_div, Fintype.sum_prod_type, cut]
  split_ifs
  --> h✝ : ‖z - y‖ < d X  ⊢ (long)
  · ring
  --> h✝ : ¬‖z - y‖ < d X
  --> ⊢ f X ^ 2 * 0 ^ 2 * 1 / 2 + (∑ x, ∑ x_1, (0 * D d (ee e3 (x, x_1)) X * f X + 0 * D f (ee e3 (x, x_1)) X) ^ 2) / 2 + U (ins 0 z X) * (0 ^ 2 * f X ^ 2) = 0
  · simp
lemma insert1 (h : Near c.a σ b y d) (hf : Test f) (an : Anti σ f) {U : Conf (N + 1) → ℝ} (hU : Pot U) (P : Pos U) (hV : LI V) (hW : LI W)
    (k : ∀ᵐ X, ∃ w, HI volume (fun z => rd (d X) (fun s => c.G (d X) s ^ 2) y z * (U (ins 0 z X) - V X)) w ∧
      mom 2 (fun s => c.Gs (d X) s ^ 2) (d X) / 2 + mom 2 (fun s => c.Gd (d X) s ^ 2) (d X) / 2 * ∑ p, D d (ee e3 p) X ^ 2 + w ≤ W X) :
    0 ≤ Q (ee e3) V (fun X => c.S (d X) * f X) f + Ex f W := by
  have T := c.tr_test h hf
  --> T : Test (c.tr y d f)
  have q := c.tr_pos h hf an hU P
  --> q : 0 ≤ Q (ee e3) U (c.tr y d f) (c.tr y d f)
  have dl : LL d := h.lip.locallyLipschitz
  have I := (ins_mp 0).integrable_comp_of_integrable (qd_int (e := ee e3) hU.li T T)
  --> I : Integrable (qd (ee e3) U (c.tr y d f) (c.tr y d f) ∘ fun p => ins 0 p.1 p.2) (volume.prod volume)
  rw [Q, ← (ins_mp 0).integral_comp (ins_emb 0)] at q
  --> q : 0 ≤ ∫ (x : Space × Conf N), qd (ee e3) U (c.tr y d f) (c.tr y d f) (ins 0 x.1 x.2) ∂volume.prod volume
  refine nonneg_of_mul_nonneg_right ((q.trans_eq (integral_prod_symm _ I)).trans ((HI.of I.integral_prod_right).le
    (((HI.of (qd_int hV (hf.mul ((LL.of c.sl).comp dl)) hf)).add (HI.of (hf.intV hW))).cmul (4 * π)) ?_)) (by positivity)
  --> ⊢ ∀ᵐ (x : Conf N), ∫ (x_1 : Space), (qd (ee e3) U (c.tr y d f) (c.tr y d f) ∘ fun p => ins 0 p.1 p.2) (x_1, x) ≤ 4 * π * (qd (ee e3) V (fun x => c.S (d x) * f x) f x + W x * f x ^ 2)
  filter_upwards [k, dl.ae, hf.1.ae] with X ⟨w, hw, l⟩ u v
  --> X : Conf N;  w : ℝ
  --> hw : HI volume (fun z => rd (d X) (fun s => c.G (d X) s ^ 2) y z * (U (ins 0 z X) - V X)) w
  --> l : mom 2 (fun s => c.Gs (d X) s ^ 2) (d X) / 2 + mom 2 (fun s => c.Gd (d X) s ^ 2) (d X) / 2 * ∑ p, D d (ee e3 p) X ^ 2 + w ≤ W X
  --> u : ∀ (v : Conf N), HD d (D d v X) v X;  v : ∀ (v : Conf N), HD f (D f v X) v X
  --> ⊢ ∫ (x : Space), … (x, X) ≤ 4 * π * (qd (ee e3) V (fun x => c.S (d x) * f x) f X + W X * f X ^ 2)
  have := c.gc (d X); have := c.gsc (d X); have := c.gdc (d X)
  --> this✝¹ : Continuous (c.G (d X));  this✝ : Continuous (c.Gs (d X));  this : Continuous (c.Gd (d X))
  have i := fun p hp => rd_int (f := p) (h.mem c.a0 X).1 hp y
  --> i : ∀ (p : ℝ → ℝ), Continuous p → HI volume (rd (d X) p y) (mom 2 p (d X))
  have j := ((((((i (fun s => c.G (d X) s ^ 2) (by fun_prop)).cmul (qd (ee e3) V f f X)).add
    ((i (fun s => c.G (d X) s * c.Gd (d X) s) (by fun_prop)).cmul (f X * ∑ p, D d (ee e3 p) X * D f (ee e3 p) X))).add
    ((i (fun s => c.Gd (d X) s ^ 2) (by fun_prop)).cmul (f X ^ 2 / 2 * ∑ p, D d (ee e3 p) X ^ 2))).add
    ((i (fun s => c.Gs (d X) s ^ 2) (by fun_prop)).cmul (f X ^ 2 / 2))).add (hw.cmul (f X ^ 2))).cmul (4 * π)
  have ex : ∀ (F : Fin N × Fin 3 → ℝ) (r s t : ℝ), (∀ p, F p = r * D d (ee e3 p) X ^ 2 + s * (D d (ee e3 p) X * D f (ee e3 p) X) + t * (D f (ee e3 p) X * D f (ee e3 p) X)) →
      ∑ p, F p = r * ∑ p, D d (ee e3 p) X ^ 2 + s * ∑ p, D d (ee e3 p) X * D f (ee e3 p) X + t * ∑ p, D f (ee e3 p) X * D f (ee e3 p) X := fun F r s t h => by
    --> F : Fin N × Fin 3 → ℝ;  r s t : ℝ
    --> h : ∀ (p : Fin N × Fin 3), F p = r * D d (ee e3 p) X ^ 2 + s * (D d (ee e3 p) X * D f (ee e3 p) X) + t * (D f (ee e3 p) X * D f (ee e3 p) X)
    --> ⊢ ∑ p, F p = r * ∑ p, D d (ee e3 p) X ^ 2 + s * ∑ p, D d (ee e3 p) X * D f (ee e3 p) X + t * ∑ p, D f (ee e3 p) X * D f (ee e3 p) X
    simp only [h, Finset.sum_add_distrib, Finset.mul_sum]
  refine ((integral_congr_ae ?_).trans j.2).trans_le ?_
  · filter_upwards [ae_pos y, compl_mem_ae_iff.2 (Measure.addHaar_sphere volume y (d X))] with z z0 z1
    --> z : Space;  z0 : 0 < ‖z - y‖;  z1 : z ∈ (Metric.sphere y (d X))ᶜ
    --> ⊢ … (z, X) = 4 * π * (qd (ee e3) V f f X * rd (d X) (fun s => c.G (d X) s ^ 2) y z + (f X * ∑ p, D d (ee e3 p) X * D f (ee e3 p) X) * rd (d X) (fun s => c.G (d X) s * c.Gd (d X) s) y z + (f X ^ 2 / 2 * ∑ p, D d (ee e3 p) X ^ 2) * rd (d X) (fun s => c.Gd (d X) s ^ 2) y z + f X ^ 2 / 2 * rd (d X) (fun s => c.Gs (d X) s ^ 2) y z + f X ^ 2 * (rd (d X) (fun s => c.G (d X) s ^ 2) y z * (U (ins 0 z X) - V X)))
    simp only [Function.comp, c.tr_qd U z X z0 (by simpa using z1) u v, rd, cut]
    split_ifs
    --> h✝ : ‖z - y‖ < d X  ⊢ (long)
    · rw [ex _ ((c.Gd (d X) ‖z - y‖ * f X) ^ 2) (2 * c.Gd (d X) ‖z - y‖ * f X * c.G (d X) ‖z - y‖) (c.G (d X) ‖z - y‖ ^ 2) fun _ => by ring, qd]
      generalize ∑ p, D f (ee e3 p) X * D f (ee e3 p) X = t
      --> t : ℝ  ⊢ (long)
      field_simp; ring
    --> h✝ : ¬‖z - y‖ < d X
    --> ⊢ 0 = 4 * π * (qd (ee e3) V f f X * ((4 * π)⁻¹ * 0) + … * ((4 * π)⁻¹ * 0) + … * ((4 * π)⁻¹ * 0) + f X ^ 2 / 2 * ((4 * π)⁻¹ * 0) + f X ^ 2 * ((4 * π)⁻¹ * 0 * (U (ins 0 z X) - V X)))
    · simp
  --> ⊢ 4 * π * (qd (ee e3) V f f X * mom 2 (fun s => c.G (d X) s ^ 2) (d X) + (f X * ∑ p, D d (ee e3 p) X * D f (ee e3 p) X) * mom 2 (fun s => c.G (d X) s * c.Gd (d X) s) (d X) + (f X ^ 2 / 2 * ∑ p, D d (ee e3 p) X ^ 2) * mom 2 (fun s => c.Gd (d X) s ^ 2) (d X) + f X ^ 2 / 2 * mom 2 (fun s => c.Gs (d X) s ^ 2) (d X) + f X ^ 2 * w) ≤ …
  · simp only [qd, (((u _).comp (c.sd _)).mul (v _)).eq, c.se]
    --> ⊢ 4 * π * (((∑ k, D f (ee e3 k) X * D f (ee e3 k) X) / 2 + V X * (f X * f X)) * c.S (d X) + … + … + … + f X ^ 2 * w) ≤ 4 * π * ((∑ x, (2 * mom 2 (fun s => c.G (d X) s * c.Gd (d X) s) (d X) * D d (ee e3 x) X * f X + c.S (d X) * D f (ee e3 x) X) * D f (ee e3 x) X) / 2 + V X * (c.S (d X) * f X * f X) + W X * f X ^ 2)
    rw [ex (fun p => (_ + _) * _) 0 (2 * mom 2 (fun s => c.G (d X) s * c.Gd (d X) s) (d X) * f X) (c.S (d X)) fun _ => by ring]
    --> ⊢ … ≤ 4 * π * ((0 * ∑ p, D d (ee e3 p) X ^ 2 + … * f X * ∑ p, D d (ee e3 p) X * D f (ee e3 p) X + c.S (d X) * ∑ p, D f (ee e3 p) X * D f (ee e3 p) X) / 2 + V X * (c.S (d X) * f X * f X) + W X * f X ^ 2)
    linear_combination 4 * π * f X ^ 2 * l
abbrev μ := rd c.a c.p
lemma den (y) : Den (c.μ y) := rd_den c.a0 c.pl.cont y
lemma pot_eq (y x) : pot (c.μ y) x = ph c.a c.p ‖x - y‖ := rd_pot c.a0 c.pl.cont y x
lemma pot_symm (y x) : pot (c.μ y) x = pot (c.μ x) y := by rw [pot_eq, pot_eq, norm_sub_rev]
@[fun_prop] lemma ph_m : Measurable (ph c.a c.p) := by
  have := (mom_c c.pl.cont 1).measurable; have := (mom_c c.pl.cont 2).measurable; unfold ph; /-> this✝ : Measurable (mom 1 c.p);  this : Measurable (mom 2 c.p)  ⊢ Measurable fun r => mom 2 c.p (min r c.a) / r + (mom 1 c.p c.a - mom 1 c.p (min r c.a)) -/ fun_prop
lemma pot_b : ∃ K, ∀ y x, ‖pot (c.μ y) x‖ ≤ K := by
  obtain ⟨K, h⟩ := (c.den 0).pb
  --> K : ℝ;  h : ∀ (x : Space), ‖pot (c.μ 0) x‖ ≤ K
  exact ⟨K, fun y x => by simpa only [pot_eq, sub_zero] using h (x - y)⟩
lemma dd_b (h : Den γ) : ∃ K, ∀ y, DD (c.μ y) γ ≤ K := by
  obtain ⟨K, k⟩ := c.pot_b
  --> K : ℝ;  k : ∀ (y x : Space), ‖pot (c.μ y) x‖ ≤ K
  exact ⟨_, fun y => (DD_symm (c.den y) h).trans_le ((le_abs_self _).trans (norm_integral_le_of_norm_le (G := ℝ) (h.i.norm.mul_const K) (.of_forall fun x => norm_mul_le_of_le le_rfl (k y x))))⟩
def VY (β γ : Space → ℝ) (y : Space) (X : Conf N) : ℝ := VV β X + ∑ j, pot (c.μ y) (X j) - DD (c.μ y) γ
lemma vy (h : Den β) (γ y) : Pot (c.VY (N := N) β γ y) := by
  convert (h.sub (c.den y)).vv.sub (DD (c.μ y) γ) using 1; ext; /-> x✝ : Conf N  ⊢ c.VY β γ y x✝ = VV (fun x => β x - c.μ y x) x✝ - DD (c.μ y) γ -/ rw [VV_sub h (c.den y), VY]
lemma vy_lo (h : Den β) (k : Den γ) : ∃ K, ∀ y (X : Conf N), K ≤ c.VY β γ y X :=
  ⟨_, fun y X => sub_le_sub (add_le_add (h.vv.lo.choose_spec X) (Finset.sum_le_sum fun j _ => neg_le_of_abs_le (c.pot_b.choose_spec y (X j)))) ((c.dd_b k).choose_spec y)⟩
lemma avg1 {η : ℝ} (h : 0 < η) : ∃ R : ℝ, ∃ s > 0, ∀ y x, ∃ v, HI sp (fun w => pot (c.μ (y + R • w.1)) x) v ∧ |v - (pot (c.μ y) x - s * c.μ y x)| ≤ s * η := by
  have uc : UniformContinuous (c.μ 0) := by
    refine (HasCompactSupport.intro (isCompact_closedBall 0 c.a) fun x h => ?_).uniformContinuous_of_continuous ?_
    --> x : Space;  h : x ∉ Metric.closedBall 0 c.a  ⊢ c.μ 0 x = 0
    · simp at h; /-> h : c.a < ‖x‖ -/ simp [rd, cut, h.not_gt]
    --> ⊢ Continuous (c.μ 0)
    · have := c.pl.cont; unfold μ rd; simp only [cut_min c.p0]; /-> this : Continuous c.p  ⊢ Continuous fun z => (4 * π)⁻¹ * c.p (min ‖z - 0‖ c.a) -/ fun_prop
  obtain ⟨R, hR, k⟩ := Metric.uniformContinuous_iff.1 uc η h
  --> R : ℝ;  hR : R > 0;  k : ∀ ⦃a b : Space⦄, dist a b < R → dist (c.μ 0 a) (c.μ 0 b) < η
  refine ⟨R, 4 * π * R ^ 2 / 6, by positivity, fun y x => ?_⟩
  --> y x : Space  ⊢ ∃ v, … ∧ |v - (pot (c.μ y) x - 4 * π * R ^ 2 / 6 * c.μ y x)| ≤ 4 * π * R ^ 2 / 6 * η
  simp only [c.pot_symm _ x]
  --> ⊢ ∃ v, HI sp (fun w => pot (c.μ x) (y + R • ↑w)) v ∧ |v - (pot (c.μ x) y - 4 * π * R ^ 2 / 6 * c.μ y x)| ≤ 4 * π * R ^ 2 / 6 * η
  refine ⟨_, (c.den x).avg y hR (.inl rfl), ?_⟩
  --> ⊢ |(pot (c.μ x) y - ∫ (t : Space), c.μ x t * KR R ‖t - y‖) - …| ≤ 4 * π * R ^ 2 / 6 * η
  have k : ∀ t, ‖t - y‖ < R → |c.μ x t - c.μ y x| < η := fun t ht => by
    --> t : Space;  ht : ‖t - y‖ < R  ⊢ |c.μ x t - c.μ y x| < η
    simpa [rd, dist_eq_norm, norm_sub_rev x y] using @k (t - x) (y - x) (by simpa [dist_eq_norm])
  have := (c.den x).KR_le y (c := c.μ y x + η) hR fun t h => by linarith [abs_lt.1 (k t h)]
  --> this : ∫ (t : Space), c.μ x t * KR R ‖t - y‖ ≤ (c.μ y x + η) * (4 * π * R ^ 2 / 6)
  have := (c.den x).KR_ge y (c := c.μ y x - η) hR fun t h => by linarith [abs_lt.1 (k t h)]
  --> this : (c.μ y x - η) * (4 * π * R ^ 2 / 6) ≤ ∫ (t : Space), c.μ x t * KR R ‖t - y‖
  rw [abs_le]; /-> ⊢ -(4 * π * R ^ 2 / 6 * η) ≤ … ∧ (pot (c.μ x) y - ∫ (t : Space), c.μ x t * KR R ‖t - y‖) - (pot (c.μ x) y - 4 * π * R ^ 2 / 6 * c.μ y x) ≤ 4 * π * R ^ 2 / 6 * η -/ constructor <;> linarith
/-- At a minimising position, the smeared density is at most that of the background. -/
lemma constraint (hβ : Den β) (hγ : Den γ) {e η : ℝ} (h : 0 < η) (P : ∀ y, Pos (fun X : Conf N => c.VY β γ y X - e)) :
    ∃ t > 0, ∀ y σ (f : Conf N → ℝ), Test f → Anti σ f → Ex f (fun X => ∑ j, c.μ y (X j) - ∫ z, γ z * c.μ y z) ≤ t * Q (ee e3) (fun X => c.VY β γ y X - e) f f + η * Nm f := by
  obtain ⟨ε, e0, hε⟩ := exists_pos_mul_lt h (N + ∫ z, ‖γ z‖)
  --> ε : ℝ;  e0 : 0 < ε;  hε : (↑N + ∫ (z : Space), ‖γ z‖) * ε < η
  obtain ⟨R, s, s0, k⟩ := c.avg1 e0
  --> R s : ℝ;  s0 : s > 0
  --> k : ∀ (y x : Space), ∃ v, HI sp (fun w => pot (c.μ (y + R • ↑w)) x) v ∧ |v - (pot (c.μ y) x - s * c.μ y x)| ≤ s * ε
  choose v hv hl using k
  --> v : Space → Space → ℝ;  hv : ∀ (y x : Space), HI sp (fun w => pot (c.μ (y + R • ↑w)) x) (v y x)
  --> hl : ∀ (y x : Space), |v y x - (pot (c.μ y) x - s * c.μ y x)| ≤ s * ε
  refine ⟨1 / s, by positivity, fun y σ f hf an => ?_⟩
  --> y : Space;  σ : Fin N → Bool;  f : Conf N → ℝ;  hf : Test f;  an : Anti σ f
  --> ⊢ … ≤ 1 / s * … + η * Nm f
  obtain ⟨K, hK⟩ := c.vy_lo (N := N) hβ hγ
  --> K : ℝ;  hK : ∀ (y : Space) (X : Conf N), K ≤ c.VY β γ y X
  have I : Integrable (fun q : Sph × Space => γ q.2 * pot (c.μ (y + R • q.1.1)) q.2) (sp.prod volume) :=
    (hγ.i.comp_snd sp).mul_bdd (Measurable.aestronglyMeasurable (by simp only [pot_eq]; fun_prop)) (.of_forall fun _ => c.pot_b.choose_spec _ _)
  have I2 := I.integral_prod_right
  --> I2 : Integrable (fun y_1 => ∫ (x : ↑Sph), γ (x, y_1).2 * pot (c.μ (y + R • ↑(x, y_1).1)) (x, y_1).2 ∂sp) volume
  simp only [integral_const_mul, (hv _ _).2] at I2
  --> I2 : Integrable (fun y_1 => γ y_1 * v y y_1) volume
  have I1 : HI sp (fun w => DD (c.μ (y + R • w.1)) γ) (∫ z, γ z * v y z) := by
    simp only [DD_symm (c.den _) hγ]
    --> ⊢ HI sp (fun w => DD γ (c.μ (y + R • ↑w))) (∫ (z : Space), γ z * v y z)
    exact ⟨I.integral_prod_left, (integral_integral_swap I).trans (by simp only [integral_const_mul, (hv _ _).2])⟩
  have I3 := (HI.of I2).sub ((hγ.dd (c.den y)).sub ((HI.of (hγ.mul (c.den y).i)).cmul s))
  --> I3 : HI volume (fun x => γ x * v y x - (γ x * pot (c.μ y) x - s * (γ x * c.μ y x))) ((∫ (x : Space), γ x * v y x) - (DD γ (c.μ y) - s * ∫ (x : Space), γ x * c.μ y x))
  have b := ((HI.of hγ.i.norm).cmul (-(s * ε))).le I3 (.of_forall fun z => by
    --> z : Space  ⊢ -(s * ε) * ‖γ z‖ ≤ γ z * v y z - (γ z * pot (c.μ y) z - s * (γ z * c.μ y z))
    linarith [neg_le_of_abs_le (norm_mul_le_of_le (le_refl ‖γ z‖) (hl y z))])
  --> b : -(s * ε) * ∫ (x : Space), ‖γ x‖ ≤ (∫ (x : Space), γ x * v y x) - (DD γ (c.μ y) - s * ∫ (x : Space), γ x * c.μ y x)
  have l : LI (fun X : Conf N => ∑ j, c.μ y (X j) - ∫ z, γ z * c.μ y z) := (LI.sum _ (c.den y).li).sub (LI.const _)
  have l2 := (LI.const η).sub l
  --> l2 : LI fun x => η - (∑ j, c.μ y (x j) - ∫ (z : Space), γ z * c.μ y z)
  have q := Q_avg hf (fun w X => c.VY β γ (y + R • w.1) X - e) ?_ (fun w => ((c.vy hβ _ _).sub e).li) (K - e) (fun _ _ => sub_le_sub_right (hK _ _) _)
    (((c.vy hβ γ y).sub e).li.add (LI.mul' (LB.const s) l2)) (fun X => ⟨_, (((HI.const _).add (HI.sum _ fun j => hv y (X j))).sub I1).sub (HI.const e), ?_⟩) (fun w => P _ σ f hf an)
  --> q : 0 ≤ Q (ee e3) (fun x => c.VY β γ y x - e + s * (η - (∑ j, c.μ y (x j) - ∫ (z : Space), γ z * c.μ y z))) f f
  · rw [Q_addV hf ((c.vy hβ γ y).sub e).li (LI.mul' (LB.const s) l2), Ex_cmul, Ex_sub hf (LI.const _) l, Ex_const] at q
    --> q : 0 ≤ Q (ee e3) (fun x => c.VY β γ y x - e) f f + s * (η * Nm f - Ex f fun X => ∑ j, c.μ y (X j) - ∫ (z : Space), γ z * c.μ y z)
    rw [← sub_le_iff_le_add, one_div, le_inv_mul_iff₀ s0]; /-> ⊢ s * (… - η * Nm f) ≤ … -/ linarith
  --> ⊢ Measurable (Function.uncurry fun w X => c.VY β γ (y + R • ↑w) X - e)
  · have := hγ.m
    --> this : Measurable γ
    have m : Measurable fun y => DD (c.μ y) γ := by
      simp only [DD_symm (c.den _) hγ]; simp only [DD, pot_eq]
      --> ⊢ Measurable fun y => ∫ (x : Space), γ x * ph c.a c.p ‖x - y‖
      exact (StronglyMeasurable.integral_prod_right (Measurable.stronglyMeasurable (by fun_prop))).measurable
    have := hβ.pm
    --> this : Measurable (pot β)
    refine (Measurable.sub ?_ (m.comp (by fun_prop))).sub_const e
    --> ⊢ Measurable fun x => VV β x.2 + ∑ j, pot (c.μ (y + R • ↑x.1)) (x.2 j)
    simp only [VV, pot_eq]; /-> ⊢ Measurable fun x => (∑ i, ∑ j, cb (x.2 i - x.2 j)) / 2 - ∑ i, pot β (x.2 i) + ∑ x_1, ph c.a c.p ‖x.2 x_1 - (y + R • ↑x.1)‖ -/ fun_prop
  --> X : Conf N
  --> ⊢ (VV β X + ∑ i, v y (X i) - ∫ (z : Space), γ z * v y z) - e ≤ c.VY β γ y X - e + s * (η - (∑ j, c.μ y (X j) - ∫ (z : Space), γ z * c.μ y z))
  · have := Finset.sum_le_sum fun j (_ : j ∈ Finset.univ) => le_of_abs_le (hl y (X j))
    --> this : ∑ i, (v y (X i) - (pot (c.μ y) (X i) - s * c.μ y (X i))) ≤ ∑ i, s * ε
    simp [← Finset.mul_sum] at this
    --> this : ∑ x, v y (X x) ≤ ↑N * (s * ε) + (∑ x, pot (c.μ y) (X x) - s * ∑ i, c.μ y (X i))
    rw [VY, DD_symm (c.den y) hγ]; /-> ⊢ … ≤ VV β X + ∑ j, pot (c.μ y) (X j) - DD γ (c.μ y) - e + … -/ linear_combination this + b + s * hε.le
def sg (b b' : Bool) : ℝ := if b' = b then 1 else -1
lemma pointwise (hβ : Den β) (hζ : Den ζ) (βl : ∀ t, 4 * π * β t ≤ ka) {e E : ℝ} (he : e ≤ E - c.C) (u0 : 0 ≤ DD (c.μ y) ζ)
    (u1 : c.Sb * DD (c.μ y) ζ + 4 * π * c.La * (∫ t, ζ t * c.μ y t) + 4 * π * ∫ t, β t * rd c.a c.m y t ≤ ka * mom 2 c.m c.a)
    (h : Near c.a σ b y d) (X : Conf N) (h0 : ∀ j, 0 < ‖X j - y‖) (hd : ∀ v, HD d (D d v X) v X) :
    ∃ w, HI volume (fun z => rd (d X) (fun s => c.G (d X) s ^ 2) y z * (VV β (ins 0 z X) - E - (c.VY β (fun t => β t + ζ t) y X - e))) w ∧
      mom 2 (fun s => c.Gs (d X) s ^ 2) (d X) / 2 + mom 2 (fun s => c.Gd (d X) s ^ 2) (d X) / 2 * ∑ p, D d (ee e3 p) X ^ 2 + w ≤
      4 * π * c.La * (∑ j, c.μ y (X j) - ∫ z, (β z + ζ z) * c.μ y z) + ∑ j, sg b (σ j) * cut c.a c.m ‖X j - y‖ - 3 * c.η := by
  have dm := h.mem c.a0 X
  --> dm : d X ∈ Icc 0 c.a
  have gc : Continuous fun s => c.G (d X) s ^ 2 := (c.gc _).pow 2
  have g := rd_den dm.1 gc y
  --> g : Den (rd (d X) (fun s => c.G (d X) s ^ 2) y)
  refine ⟨_, (((HI.sum Finset.univ fun j => g.hi (X j)).sub (g.dd hβ)).add ((rd_int dm.1 gc y).cmul (e - E + DD (c.μ y) β + DD (c.μ y) ζ - ∑ j, pot (c.μ y) (X j)))).to
    (fun z => by rw [VV_ins, VY, DD_add (c.den y) hβ hζ, ← Finset.mul_sum]; ring) rfl, ?_⟩
  --> ⊢ … + (∑ i, pot (rd (d X) (fun s => c.G (d X) s ^ 2) y) (X i) - DD (rd (d X) (fun s => c.G (d X) s ^ 2) y) β + (e - E + DD (c.μ y) β + DD (c.μ y) ζ - ∑ j, pot (c.μ y) (X j)) * mom 2 (fun s => c.G (d X) s ^ 2) (d X)) ≤ …
  have i1 := ((((HI.of (hβ.mul (c.den y).i)).cmul c.La).sub (HI.of (hβ.mul (rd_int c.a0 c.mc y).1))).cmul (4 * π)).sub
    (((rd_DD c.a0 c.pl.cont y hβ).cmul (c.S (d X))).sub (rd_DD dm.1 gc y hβ))
  have i2 := ((((rd_int c.a0 c.pl.cont y).cmul c.La).sub (rd_int c.a0 c.mc y)).cmul (4 * π)).sub
    (((Kf_int c.a0 c.pl.cont y).cmul (c.S (d X))).sub (Kf_int dm.1 gc y))
  --> i2 : HI volume (fun x => 4 * π * (c.La * rd c.a c.p y x - rd c.a c.m y x) - (c.S (d X) * Kf c.a c.p ‖x - y‖ - Kf (d X) (fun s => c.G (d X) s ^ 2) ‖x - y‖)) (4 * π * (c.La * mom 2 c.p c.a - mom 2 c.m c.a) - (c.S (d X) * (4 * π * (mom 4 c.p c.a / 6)) - 4 * π * (mom 4 (fun s => c.G (d X) s ^ 2) (d X) / 6)))
  obtain ⟨ρ, hρ⟩ : ∃ ρ, ka = 4 * π * ρ := ⟨ka / (4 * π), by field_simp⟩
  have i3 := i1.le (i2.cmul ρ) ((ae_pos y).mono fun t ht => by
    --> t : Space;  ht : 0 < ‖t - y‖
    --> ⊢ 4 * π * (c.La * (β t * c.μ y t) - β t * rd c.a c.m y t) - (c.S (d X) * (β t * Kf c.a c.p ‖t - y‖) - β t * Kf (d X) (fun s => c.G (d X) s ^ 2) ‖t - y‖) ≤ ρ * (4 * π * (c.La * rd c.a c.p y t - rd c.a c.m y t) - (c.S (d X) * Kf c.a c.p ‖t - y‖ - Kf (d X) (fun s => c.G (d X) s ^ 2) ‖t - y‖))
    have := mul_le_mul_of_nonneg_right (le_of_mul_le_mul_left (hρ ▸ βl t) (by positivity)) (c.hk _ dm _ ht)
    --> this : β t * (c.La * cut c.a c.p ‖t - y‖ - cut c.a c.m ‖t - y‖ - (c.S (d X) * Kf c.a c.p ‖t - y‖ - Kf (d X) (fun s => c.G (d X) s ^ 2) ‖t - y‖)) ≤ ρ * (c.La * cut c.a c.p ‖t - y‖ - cut c.a c.m ‖t - y‖ - (c.S (d X) * Kf c.a c.p ‖t - y‖ - Kf (d X) (fun s => c.G (d X) s ^ 2) ‖t - y‖))
    simp only [cut_rd] at this; /-> this : β t * (c.La * (4 * π * rd c.a c.p y t) - 4 * π * rd c.a c.m y t - …) ≤ ρ * (c.La * (4 * π * rd c.a c.p y t) - 4 * π * rd c.a c.m y t - …) -/ linarith)
  --> i3 : 4 * π * ((c.La * ∫ (x : Space), β x * c.μ y x) - ∫ (x : Space), β x * rd c.a c.m y x) - (c.S (d X) * (mom 2 c.p c.a * pot β y - DD (rd c.a c.p y) β) - (mom 2 (fun s => c.G (d X) s ^ 2) (d X) * pot β y - DD (rd (d X) (fun s => c.G (d X) s ^ 2) y) β)) ≤ ρ * (4 * π * (c.La * mom 2 c.p c.a - mom 2 c.m c.a) - (c.S (d X) * (4 * π * (mom 4 c.p c.a / 6)) - 4 * π * (mom 4 (fun s => c.G (d X) s ^ 2) (d X) / 6)))
  have s0 : 0 ≤ c.S (d X) := by rw [← c.se]; /-> ⊢ 0 ≤ mom 2 (fun s => c.G (d X) s ^ 2) (d X) -/ exact intervalIntegral.integral_nonneg dm.1 fun _ _ => by positivity
  let T := fun j => c.La * cut c.a c.p ‖X j - y‖ + sg b (σ j) * cut c.a c.m ‖X j - y‖ - (c.S (d X) * Kf c.a c.p ‖X j - y‖ - Kf (d X) (fun s => c.G (d X) s ^ 2) ‖X j - y‖)
  have T0 : ∀ j ∈ Finset.univ, 0 ≤ T j := fun j _ => by
    --> j : Fin N;  x✝ : j ∈ Finset.univ  ⊢ 0 ≤ T j
    have := c.hk _ dm _ (h0 j); have := cut_nn c.m0 (X j - y)
    --> this✝ : 0 ≤ c.La * cut c.a c.p ‖X j - y‖ - cut c.a c.m ‖X j - y‖ - (c.S (d X) * Kf c.a c.p ‖X j - y‖ - Kf (d X) (fun s => c.G (d X) s ^ 2) ‖X j - y‖)
    --> this : 0 ≤ cut c.a c.m ‖X j - y‖
    simp only [T, sg]; /-> ⊢ 0 ≤ c.La * cut c.a c.p ‖X j - y‖ + (if σ j = b then 1 else -1) * cut c.a c.m ‖X j - y‖ - (c.S (d X) * Kf c.a c.p ‖X j - y‖ - Kf (d X) (fun s => c.G (d X) s ^ 2) ‖X j - y‖) -/ split_ifs <;> linarith
  have i4 : c.A (d X) + mom 2 (fun s => c.Gd (d X) s ^ 2) (d X) / 2 * ∑ p, D d (ee e3 p) X ^ 2 ≤ ∑ j, T j := by
    rcases h.grad X h0 hd with ⟨e, k⟩ | ⟨l, j, s, e, k⟩
    --> he : e✝ ≤ E - c.C;  e : d X = c.a;  k : ∑ p, D d (ee e3 p) X ^ 2 = 0
    · rw [k, e]; /-> ⊢ c.A c.a + mom 2 (fun s => c.Gd c.a s ^ 2) c.a / 2 * 0 ≤ ∑ j, T j -/ linarith [c.A0, Finset.sum_nonneg T0]
    --> he : e✝ ≤ E - c.C;  l : d X < c.a;  j : Fin N;  s : σ j = b;  e : d X = ‖X j - y‖
    --> k : ∑ p, D d (ee e3 p) X ^ 2 = 1
    · refine le_trans ?_ (Finset.single_le_sum T0 (Finset.mem_univ j))
      --> ⊢ c.A (d X) + mom 2 (fun s => c.Gd (d X) s ^ 2) (d X) / 2 * ∑ p, D d (ee e3 p) X ^ 2 ≤ T j
      simpa [T, k, ← e, cut, l, sg, s, Kf_out le_rfl] using c.A1 _ (e ▸ h0 j) l
  have : ∀ j, T j = 4 * π * c.La * c.μ y (X j) + sg b (σ j) * cut c.a c.m ‖X j - y‖ + c.S (d X) * pot (c.μ y) (X j) - pot (rd (d X) (fun s => c.G (d X) s ^ 2) y) (X j) := fun j => by
    --> j : Fin N
    --> ⊢ T j = 4 * π * c.La * c.μ y (X j) + sg b (σ j) * cut c.a c.m ‖X j - y‖ + c.S (d X) * pot (c.μ y) (X j) - pot … (X j)
    simp only [T, pot_eq, rd_pot dm.1 gc, Kf, c.se, c.p1, cut_rd _ c.p]; /-> ⊢ c.La * (4 * π * rd c.a c.p y (X j)) + sg b (σ j) * cut c.a c.m ‖X j - y‖ - (c.S (d X) * (1 / ‖X j - y‖ - ph c.a c.p ‖X j - y‖) - (c.S (d X) / ‖X j - y‖ - ph (d X) (fun s => c.G (d X) s ^ 2) ‖X j - y‖)) = … + c.S (d X) * ph c.a c.p ‖X j - y‖ - ph (d X) (fun s => c.G (d X) s ^ 2) ‖X j - y‖ -/ ring
  simp only [this, Finset.sum_add_distrib, Finset.sum_sub_distrib, ← Finset.mul_sum, c.hA, hρ, c.se, c.p1] at i4 i3 u1
  --> i4 : mom 2 (fun s => c.Gs (d X) s ^ 2) (d X) / 2 - c.C * c.S (d X) + 4 * π * ρ * (c.La - (c.S (d X) * mom 4 c.p c.a - mom 4 (fun s => c.G (d X) s ^ 2) (d X)) / 6) + 3 * c.η + … ≤ 4 * π * c.La * ∑ i, c.μ y (X i) + ∑ x, sg b (σ x) * cut c.a c.m ‖X x - y‖ + c.S (d X) * ∑ i, pot (c.μ y) (X i) - ∑ x, pot (rd (d X) (fun s => c.G (d X) s ^ 2) y) (X x)
  --> i3 : … - (c.S (d X) * (1 * pot β y - DD (rd c.a c.p y) β) - (c.S (d X) * pot β y - …)) ≤ ρ * (4 * π * (c.La * 1 - mom 2 c.m c.a) - …)
  --> u1 : … ≤ 4 * π * ρ * mom 2 c.m c.a
  simp only [add_mul]; rw [integral_add (hβ.mul (c.den y).i) (hζ.mul (c.den y).i), c.se]
  --> ⊢ … + (… + … * c.S (d X)) ≤ 4 * π * c.La * (∑ j, c.μ y (X j) - ((∫ (a : Space), β a * c.μ y a) + ∫ (a : Space), ζ a * c.μ y a)) + … - 3 * c.η
  linear_combination i3 + i4 + u1 + c.S (d X) * he + DD (c.μ y) ζ * c.sb _ dm
lemma insertion (hβ : Den β) (hζ : Den ζ) (βl : ∀ t, 4 * π * β t ≤ ka) {E : ℝ} (u0 : ∀ y, 0 ≤ DD (c.μ y) ζ)
    (u1 : ∀ y, c.Sb * DD (c.μ y) ζ + 4 * π * c.La * (∫ t, ζ t * c.μ y t) + 4 * π * ∫ t, β t * rd c.a c.m y t ≤ ka * mom 2 c.m c.a)
    (P : Pos (fun x : Conf (N + 1) => VV β x - E)) : ∀ y, Pos (fun X : Conf N => c.VY β (fun t => β t + ζ t) y X - (E - c.C)) := by
  by_contra n
  --> n : ¬∀ (y : Space), Pos fun X => c.VY β (fun t => β t + ζ t) y X - (E - c.C)  ⊢ False
  obtain ⟨e, he, P', n⟩ := exists_inf _ (fun y => (c.vy hβ _ y).li) _ _ (c.vy_lo hβ (hβ.add hζ)).choose_spec n
  --> e : ℝ;  he : e ≤ E - c.C;  P' : ∀ (y : Space), Pos fun x => c.VY β (fun x => β x + ζ x) y x - e
  --> n : ∀ δ > 0, ¬∀ (y : Space), Pos fun x => c.VY β (fun x => β x + ζ x) y x - e - δ
  have := c.La0; have η0 := c.η0
  --> this : 0 < c.La;  η0 : 0 < c.η
  obtain ⟨ε, e0, hε⟩ := exists_pos_mul_lt η0 (4 * π * c.La)
  --> ε : ℝ;  e0 : 0 < ε;  hε : 4 * π * c.La * ε < c.η
  obtain ⟨t, t0, ht⟩ := c.constraint hβ (hβ.add hζ) e0 P'
  --> t : ℝ;  t0 : t > 0
  --> ht : ∀ (y : Space) (σ : Fin N → Bool) (f : Conf N → ℝ), Test f → Anti σ f → (Ex f fun X => ∑ j, c.μ y (X j) - ∫ (z : Space), (β z + ζ z) * c.μ y z) ≤ t * Q (ee e3) (fun X => c.VY β (fun x => β x + ζ x) y X - e) f f + ε * Nm f
  obtain ⟨K1, k1⟩ := (LL.of c.sl).lb.2 c.a
  --> K1 : ℝ;  k1 : ∀ (x : ℝ), ‖x‖ ≤ c.a → ‖c.S x‖ ≤ K1
  obtain ⟨K2, k2⟩ := (LL.of c.sl).ball c.a
  --> K2 : NNReal;  k2 : LipschitzOnWith K2 c.S (Metric.closedBall 0 c.a)
  obtain ⟨s, s0, hs⟩ := Q_small (ee (N := N) e3) ((c.vy_lo (N := N) hβ (hβ.add hζ)).choose - e) (max K1 K2) η0
  --> s : ℝ;  s0 : s > 0
  --> hs : ∀ (V f g : Conf N → ℝ), LI V → (∀ (x : Conf N), ⋯.choose - e ≤ V x) → Test f → LL g → (∀ (x : Conf N), |g x| ≤ max K1 ↑K2) → (∀ (k : Fin N × Fin 3) (x : Conf N), |D g (ee e3 k) x| ≤ max K1 ↑K2) → (∀ (s : ℝ), 0 ≤ Q (ee e3) V (fun x => f x + s * (g x * f x)) fun x => f x + s * (g x * f x)) → Q (ee e3) V (fun x => g x * f x) f ≤ s * Q (ee e3) V f f + c.η * Nm f
  refine n (c.η / (s + 4 * π * c.La * t)) (by positivity) fun y σ f hf an => ?_
  --> y : Space;  σ : Fin N → Bool;  f : Conf N → ℝ;  hf : Test f;  an : Anti σ f
  --> ⊢ 0 ≤ Q (ee e3) (fun x => c.VY β (fun x => β x + ζ x) y x - e - c.η / (s + 4 * π * c.La * t)) f f
  have l := ((c.vy (N := N) hβ (fun t => β t + ζ t) y).sub e).li
  --> l : LI fun x => c.VY β (fun t => β t + ζ t) y x - e
  have l1 : LI (fun X : Conf N => 4 * π * c.La * (∑ j, c.μ y (X j) - ∫ z, (β z + ζ z) * c.μ y z)) := LI.mul' (LB.const _) ((LI.sum _ (c.den y).li).sub (LI.const _))
  have k : ∀ b, 0 ≤ (s + 4 * π * c.La * t) * Q (ee e3) (fun X => c.VY β (fun t => β t + ζ t) y X - e) f f - c.η * Nm f + Ex f (fun X => ∑ j, sg b (σ j) * cut c.a c.m ‖X j - y‖) := fun b => by
    --> b : Bool
    --> ⊢ 0 ≤ (s + 4 * π * c.La * t) * Q (ee e3) (fun X => c.VY β (fun t => β t + ζ t) y X - e) f f - c.η * Nm f + Ex f fun X => ∑ j, sg b (σ j) * cut c.a c.m ‖X j - y‖
    obtain ⟨d, h⟩ := near_ex c.a σ b y
    --> d : Conf N → ℝ;  h : Near c.a σ b y d
    have dl : LL d := h.lip.locallyLipschitz
    have dm : ∀ X, ‖d X‖ ≤ c.a := fun X => (abs_of_nonneg (h.mem c.a0 X).1).trans_le (h.top X)
    have l2 : LI (fun X : Conf N => ∑ j, sg b (σ j) * cut c.a c.m ‖X j - y‖) := LI.sum _ fun j => by
      --> j : Fin N  ⊢ LI fun X => sg b (σ j) * cut c.a c.m ‖X j - y‖
      simp only [cut_rd, ← mul_assoc]; /-> ⊢ LI fun X => sg b (σ j) * 4 * π * rd c.a c.m y (X j) -/ exact LI.mul' (LB.const _) ((rd_den c.a0 c.mc y).li j)
    have i := c.insert1 h hf an (hβ.vv.sub E) P l ((l1.add l2).sub (LI.const (3 * c.η))) (by
      --> ⊢ ∀ᵐ (X : Conf N), ∃ w, HI volume (fun z => rd (d X) (fun s => c.G (d X) s ^ 2) y z * (VV β (ins 0 z X) - E - (c.VY β (fun t => β t + ζ t) y X - e))) w ∧ mom 2 (fun s => c.Gs (d X) s ^ 2) (d X) / 2 + mom 2 (fun s => c.Gd (d X) s ^ 2) (d X) / 2 * ∑ p, D d (ee e3 p) X ^ 2 + w ≤ 4 * π * c.La * (∑ j, c.μ y (X j) - ∫ (z : Space), (β z + ζ z) * c.μ y z) + … - 3 * c.η
      filter_upwards [ae_off y, dl.ae] with X using c.pointwise hβ hζ βl he (u0 y) (u1 y) h X)
    --> i : 0 ≤ Q (ee e3) (fun x => c.VY β (fun t => β t + ζ t) y x - e) (fun X => c.S (d X) * f X) f + Ex f fun x => 4 * π * c.La * (∑ j, c.μ y (x j) - ∫ (z : Space), (β z + ζ z) * c.μ y z) + ∑ j, sg b (σ j) * cut c.a c.m ‖x j - y‖ - 3 * c.η
    rw [Ex_sub hf (l1.add l2) (LI.const _), Ex_add hf l1 l2, Ex_cmul, Ex_const] at i
    --> i : 0 ≤ … + (((4 * π * c.La * Ex f fun X => ∑ j, c.μ y (X j) - …) + Ex f fun X => ∑ j, sg b (σ j) * cut c.a c.m ‖X j - y‖) - 3 * c.η * Nm f)
    have sl := (LL.of c.sl).comp dl
    --> sl : LL fun x => c.S (d x)
    have j := hs _ f _ l (fun X => sub_le_sub_right ((c.vy_lo hβ (hβ.add hζ)).choose_spec y X) e) hf sl (fun X => le_max_of_le_left (k1 _ (dm X)))
      (fun k X => le_max_of_le_right ((norm_lineDeriv_le_of_lipschitzOn ℝ univ_mem (k2.comp h.lip.lipschitzOnWith fun X _ => by simpa using dm X)).trans (by simp [ee, e3, Pi.norm_single])))
      ((P' y).mul hf an sl fun p hp X => congrArg c.S (h.sy p hp X))
    --> j : Q (ee e3) (fun x => c.VY β (fun t => β t + ζ t) y x - e) (fun x => c.S (d x) * f x) f ≤ s * Q (ee e3) (fun x => c.VY β (fun t => β t + ζ t) y x - e) f f + c.η * Nm f
    have := Nm_nn f
    --> this : 0 ≤ Nm f
    linear_combination i + j + 4 * π * c.La * ht y σ f hf an + Nm f * hε.le
  have a := k true
  --> a : 0 ≤ (s + 4 * π * c.La * t) * Q (ee e3) (fun X => c.VY β (fun t => β t + ζ t) y X - e) f f - c.η * Nm f + Ex f fun X => ∑ j, sg true (σ j) * cut c.a c.m ‖X j - y‖
  simp only [show ∀ b, sg true b = -1 * sg false b by simp [sg], mul_assoc (-1 : ℝ), ← Finset.mul_sum, Ex_cmul] at a
  --> a : 0 ≤ … + -1 * Ex f fun x => ∑ i, sg false (σ i) * cut c.a c.m ‖x i - y‖
  rw [Q_shift l hf, sub_nonneg, div_mul_eq_mul_div, div_le_iff₀ (by positivity)]
  --> ⊢ c.η * Nm f ≤ Q (ee e3) (fun x => c.VY β (fun t => β t + ζ t) y x - e) f f * (s + 4 * π * c.La * t)
  linarith [k false]
def C1 : ℝ := c.C + ka * mom 4 c.p c.a / 6
lemma smear (hβ : Den β) (βl : ∀ t, 4 * π * β t ≤ ka) (y) : pot β y - DD (c.μ y) β ≤ c.C1 - c.C := by
  have := ((rd_DD c.a0 c.pl.cont y hβ).cmul (4 * π)).le ((Kf_int c.a0 c.pl.cont y).cmul ka) ((ae_pos y).mono fun t h => by nlinarith [βl t, c.K0 _ h])
  --> this : 4 * π * (mom 2 c.p c.a * pot β y - DD (rd c.a c.p y) β) ≤ ka * (4 * π * (mom 4 c.p c.a / 6))
  rw [c.p1] at this
  --> this : 4 * π * (1 * pot β y - DD (rd c.a c.p y) β) ≤ ka * (4 * π * (mom 4 c.p c.a / 6))
  refine le_of_mul_le_mul_left ?_ pi_pos
  --> ⊢ π * (pot β y - DD (c.μ y) β) ≤ π * (c.C1 - c.C)
  rw [C1]; /-> ⊢ π * (pot β y - DD (c.μ y) β) ≤ π * (c.C + ka * mom 4 c.p c.a / 6 - c.C) -/ linarith
lemma m_le (hβ : Den β) (βl : ∀ t, 4 * π * β t ≤ ka) (y) : 4 * π * ∫ t, β t * rd c.a c.m y t ≤ ka * mom 2 c.m c.a :=
  ((HI.of (hβ.mul (rd_int c.a0 c.mc y).1)).cmul _).le ((rd_int c.a0 c.mc y).cmul _) (.of_forall fun t => by
    --> ⊢ 4 * π * (β t * rd c.a c.m y t) ≤ ka * rd c.a c.m y t
    rw [← mul_assoc]; /-> ⊢ 4 * π * β t * rd c.a c.m y t ≤ ka * rd c.a c.m y t -/ exact mul_le_mul_of_nonneg_right (βl t) (mul_nonneg (by positivity) (cut_nn c.m0 _)))
lemma one (hβ : Den β) (βl : ∀ t, 4 * π * β t ≤ ka) {E : ℝ} (P : Pos (fun x : Conf (N + 1) => VV β x - E)) (y) :
    Pos (fun X : Conf N => VV (fun t => β t - c.μ y t) X - (E + pot β y - c.C1)) := by
  have := c.insertion hβ Den.zero βl (by simp [DD, pot]) (by simpa [DD, pot] using c.m_le hβ βl) P y
  --> this : Pos fun X => c.VY β (fun t => β t + 0) y X - (E - c.C)
  refine this.mono ((c.vy hβ _ _).sub _).li ((hβ.sub (c.den y)).vv.sub _).li (.of_forall fun X => ?_)
  --> X : Conf N
  --> ⊢ c.VY β (fun t => β t + 0) y X - (E - c.C) ≤ VV (fun t => β t - c.μ y t) X - (E + pot β y - c.C1)
  simp only [VY, add_zero, VV_sub hβ (c.den y)]; /-> ⊢ (VV β X + ∑ j, pot (c.μ y) (X j) - DD (c.μ y) fun t => β t) - (E - c.C) ≤ VV β X + ∑ j, pot (c.μ y) (X j) - (E + pot β y - c.C1) -/ linarith [c.smear hβ βl y]
/-- A screening charge, which lowers the cost of the interaction between the two static charges. -/
def Scr (U : ℝ) : Prop := (∀ y t, 0 ≤ c.μ y t) ∧ ∀ y, ∃ ζ, Den ζ ∧ (∀ᵐ t, 0 ≤ pot ζ t ∧ c.Sb * pot ζ t + 4 * π * c.La * ζ t ≤ cut c.a c.m ‖t - y‖) ∧
  ∀ z, DD (c.μ z) (c.μ y) - DD (c.μ z) ζ ≤ U - 2 * c.C1
lemma Kf_eq (y x : Space) : Kf c.a c.p ‖x - y‖ = cb (y - x) - pot (c.μ y) x := by rw [cb_rev, pot_eq, Kf, c.p1, cb]
lemma two {U E : ℝ} (h : c.Scr U) (hβ : Den β) (βl : ∀ t, 4 * π * β t ≤ ka) (P : Pos (fun x : Conf (N + 2) => VV β x - E)) (y z) :
    Pos (fun X : Conf N => VV (fun t => β t - c.μ y t - c.μ z t) X - (E + pot β y + pot β z - U)) := by
  obtain ⟨ζ, hζ, k, l⟩ := h.2 y
  --> ζ : Space → ℝ;  hζ : Den ζ
  --> k : ∀ᵐ (t : Space), 0 ≤ pot ζ t ∧ c.Sb * pot ζ t + 4 * π * c.La * ζ t ≤ cut c.a c.m ‖t - y‖
  --> l : ∀ (z : Space), DD (c.μ z) (c.μ y) - DD (c.μ z) ζ ≤ U - 2 * c.C1
  have b := hβ.sub (c.den y)
  --> b : Den fun x => β x - c.μ y x
  have := c.insertion b hζ (fun t => by nlinarith [βl t, h.1 y t, pi_pos]) (fun z => integral_nonneg_of_ae (k.mono fun t k => mul_nonneg (h.1 _ _) k.1)) (fun z => ?_) (c.one hβ βl P y) z
  --> this : Pos fun X => c.VY (fun x => β x - c.μ y x) (fun t => β t - c.μ y t + ζ t) z X - (E + pot β y - c.C1 - c.C)
  · refine this.mono ((c.vy b _ _).sub _).li ((b.sub (c.den z)).vv.sub _).li (.of_forall fun X => ?_)
    --> X : Conf N
    --> ⊢ c.VY (fun x => β x - c.μ y x) (fun t => β t - c.μ y t + ζ t) z X - (E + pot β y - c.C1 - c.C) ≤ …
    rw [VY, VV_sub b (c.den z), DD_add (c.den z) b hζ, DD_sub (c.den z) hβ (c.den y)]
    --> ⊢ VV (fun x => β x - c.μ y x) X + ∑ j, pot (c.μ z) (X j) - (DD (c.μ z) β - DD (c.μ z) (c.μ y) + DD (c.μ z) ζ) - (E + pot β y - c.C1 - c.C) ≤ VV (fun x => β x - c.μ y x) X + ∑ j, pot (c.μ z) (X j) - (E + pot β y + pot β z - U)
    linarith [c.smear hβ βl z, l z]
  --> ⊢ (c.Sb * DD (c.μ z) ζ + 4 * π * c.La * ∫ (t : Space), ζ t * c.μ z t) + 4 * π * ∫ (t : Space), (β t - c.μ y t) * rd c.a c.m z t ≤ ka * mom 2 c.m c.a
  have m := fun y => (rd_int c.a0 c.mc y).1
  --> m : ∀ (y : Space), Integrable (rd c.a c.m y) volume
  have i := ((((c.den z).dd hζ).cmul c.Sb).add ((HI.of (hζ.mul (c.den z).i)).cmul (4 * π * c.La))).le ((HI.of ((c.den z).mul (m y))).cmul (4 * π)) (k.mono fun t k => by
    --> t : Space;  k : 0 ≤ pot ζ t ∧ c.Sb * pot ζ t + 4 * π * c.La * ζ t ≤ cut c.a c.m ‖t - y‖
    --> ⊢ c.Sb * (c.μ z t * pot ζ t) + 4 * π * c.La * (ζ t * c.μ z t) ≤ 4 * π * (c.μ z t * rd c.a c.m y t)
    rw [cut_rd] at k; have := h.1 z t; /-> k : 0 ≤ pot ζ t ∧ c.Sb * pot ζ t + 4 * π * c.La * ζ t ≤ 4 * π * rd c.a c.m y t;  this : 0 ≤ c.μ z t -/ linear_combination c.μ z t * k.2)
  --> i : c.Sb * DD (c.μ z) ζ + 4 * π * c.La * ∫ (x : Space), ζ x * c.μ z x ≤ 4 * π * ∫ (x : Space), c.μ z x * rd c.a c.m y x
  have : ∫ t, c.μ y t * rd c.a c.m z t = ∫ t, c.μ z t * rd c.a c.m y t := by
    rw [← integral_sub_left_eq_self _ _ (y + z)]; congr; ext t
    --> t : Space  ⊢ c.μ y (y + z - t) * rd c.a c.m z (y + z - t) = c.μ z t * rd c.a c.m y t
    simp only [rd, norm_sub_rev t, show y + z - t - y = z - t by abel, show y + z - t - z = y - t by abel]
  simp only [sub_mul]; rw [integral_sub (hβ.mul (m z)) ((c.den y).mul (m z)), this]
  --> ⊢ … + 4 * π * ((∫ (a : Space), β a * rd c.a c.m z a) - ∫ (t : Space), c.μ z t * rd c.a c.m y t) ≤ ka * mom 2 c.m c.a
  linarith [c.m_le hβ βl z]
end Cert
end Insert

/-! Differential inequalities for the distribution of the distance within a pair. -/
section Pair
variable {N : ℕ} {σ : Fin N → Bool} {f V : Conf N → ℝ} {i j : Fin N}
def vv (i j : Fin N) (k : Fin 3) : Conf N := (1 / 2 : ℝ) • (ee e3 (i, k) - ee e3 (j, k))
lemma vv_rel (n : i ≠ j) (k) : vv i j k i - vv i j k j = e3 k := by simp [vv, ee, n, n.symm]; /-> ⊢ 2⁻¹ • e3 k + 2⁻¹ • e3 k = e3 k -/ module
lemma hd_r {x : Conf N} (h : 0 < ‖x i - x j‖) (v) : HD (fun x : Conf N => ‖x i - x j‖) (inner ℝ (x i - x j) (v i - v j) / ‖x i - x j‖) v x :=
  hd_norm (f := fun x : Conf N => x i - x j) (fun t => by simp; module) h
lemma co_line (n : i ≠ j) (k) (x : Conf N) (t : ℝ) : ((x + t • vv i j k) i - (x + t • vv i j k) j) k = (x i - x j) k + t := by
  simp [vv, ee, e3, n, n.symm]; /-> ⊢ (x i).ofLp k + t * 2⁻¹ - ((x j).ofLp k + -(t * 2⁻¹)) = (x i).ofLp k - (x j).ofLp k + t -/ ring
lemma hd_co (n : i ≠ j) (k) (x) : HD (fun x : Conf N => (x i - x j) k) 1 (vv i j k) x := by
  simp only [HD, co_line n]; /-> ⊢ HasDerivAt (fun t => (x i - x j).ofLp k + t) 1 0 -/ exact (hasDerivAt_id _).const_add _
@[fun_prop] lemma ll_co (k) : LL (fun z : Space => z.ofLp k) := LL.clm (EuclideanSpace.proj k)
lemma ae_rr (n : i ≠ j) {P : ℝ → Prop} (h : ∀ᶠ r in cofinite, 0 < r → P r) : ∀ᵐ x : Conf N, 0 < ‖x i - x j‖ ∧ P ‖x i - x j‖ := by
  have := ae_r ((.proj i : Conf N →L[ℝ] Space) - .proj j) (fun z => ⟨Pi.single i z, by simp [n.symm]⟩) 0 h
  --> this : ∀ᵐ (x : Conf N), 0 < ‖(ContinuousLinearMap.proj i - ContinuousLinearMap.proj j) x - 0‖ ∧ P ‖(ContinuousLinearMap.proj i - ContinuousLinearMap.proj j) x - 0‖
  simp only [sub_zero] at this; /-> this : ∀ᵐ (x : Conf N), 0 < ‖…‖ ∧ P ‖…‖ -/ exact this
lemma hardy0 (n : i ≠ j) (hf : Test f) (k) {ε δ : ℝ} (e0 : 0 < ε) (d0 : 0 < δ) :
    0 ≤ 2 * Q (vv i j) (fun _ => 0) f f + Ex f (fun x => δ / ((x i - x j) k ^ 2 + δ) ^ 2 - 2 / (‖x i - x j‖ ^ 2 + ε) * ((x i - x j) k ^ 2 / ((x i - x j) k ^ 2 + δ))) := by
  have co : ∀ k, LL (fun x : Conf N => (x i - x j) k) := fun k => (ll_co k).comp (by fun_prop)
  have l1 := ((co k).pow 2).add (LL.const δ)
  --> l1 : LL fun x => (x i - x j).ofLp k ^ 2 + δ
  have l2 : ∀ c, LL (fun x : Conf N => c / (‖x i - x j‖ ^ 2 + ε)) := fun c => (LL.const c).div (by fun_prop) fun _ => by positivity
  have I := ((HI.of (qd_int (e := vv i j) (LI.const 0) hf hf)).cmul 2).add (HI.of (hf.intV
    (((LL.const δ).div (l1.pow 2) fun _ => by positivity).sub ((l2 2).mul (((co k).pow 2).div l1 fun _ => by positivity))).li))
  --> I : HI volume (fun x => 2 * qd (vv i j) (fun x => 0) f f x + (δ / ((x i - x j).ofLp k ^ 2 + δ) ^ 2 - 2 / (‖x i - x j‖ ^ 2 + ε) * ((x i - x j).ofLp k ^ 2 / ((x i - x j).ofLp k ^ 2 + δ))) * f x ^ 2) ((2 * ∫ (x : Conf N), qd (vv i j) (fun x => 0) f f x) + ∫ (x : Conf N), (δ / ((x i - x j).ofLp k ^ 2 + δ) ^ 2 - 2 / (‖x i - x j‖ ^ 2 + ε) * ((x i - x j).ofLp k ^ 2 / ((x i - x j).ofLp k ^ 2 + δ))) * f x ^ 2)
  refine (hf.field (vv i j) (fun l x => ((if l = k then 1 else 0) / ((x i - x j) l ^ 2 + δ) - 1 / (‖x i - x j‖ ^ 2 + ε)) * (x i - x j) l)
    (fun l => (((LL.const _).div (((co l).pow 2).add (LL.const δ)) fun _ => by positivity).sub (l2 1)).mul (co l)) I.1 ?_).trans_eq I.2
  --> ⊢ ∀ᵐ (x : Conf N), ∑ k_1, (D (fun x => ((if k_1 = k then 1 else 0) / ((x i - x j).ofLp k_1 ^ 2 + δ) - 1 / (‖x i - x j‖ ^ 2 + ε)) * (x i - x j).ofLp k_1) (vv i j k_1) x * f x ^ 2 + 2 * (((if k_1 = k then 1 else 0) / ((x i - x j).ofLp k_1 ^ 2 + δ) - 1 / (‖x i - x j‖ ^ 2 + ε)) * (x i - x j).ofLp k_1) * f x * D f (vv i j k_1) x) ≤ 2 * qd (vv i j) (fun x => 0) f f x + (… - …) * f x ^ 2
  filter_upwards [ae_rr n (P := fun _ => True) (by simp)] with x ⟨h, _⟩
  --> x : Conf N;  h : 0 < ‖x i - x j‖;  right✝ : True
  have d : ∀ c r e : ℝ, 0 < e → HasDerivAt (fun r => c / (r ^ 2 + e)) (-2 * c * r / (r ^ 2 + e) ^ 2) r := fun c r e _ =>
    ((hasDerivAt_const r c).div ((hasDerivAt_pow 2 r).add_const e) (by positivity)).congr_deriv (by norm_num; /-> c r e : ℝ;  x✝ : 0 < e  ⊢ -(c * (2 * r)) / (r ^ 2 + e) ^ 2 = -(2 * c * r) / (r ^ 2 + e) ^ 2 -/ ring)
  simp only [((((hd_co n _ x).comp (d _ _ δ d0)).sub ((hd_r h _).comp (d 1 _ ε e0))).mul (hd_co n _ x)).eq, vv_rel n, dot_e3, qd]
  generalize x i - x j = z at *
  --> z : Space;  h : 0 < ‖z‖  ⊢ (long)
  have s0 : 0 < ‖z‖ ^ 2 + ε := by positivity
  generalize hs : ‖z‖ ^ 2 + ε = s at *
  --> s : ℝ;  hs : ‖z‖ ^ 2 + ε = s;  s0 : 0 < s  ⊢ (long)
  trans ∑ l, (D f (vv i j l) x ^ 2 + ((if l = k then δ / (z l ^ 2 + δ) ^ 2 - 2 / s * (z l ^ 2 / (z l ^ 2 + δ)) else 0) + (z l ^ 2 * (3 / s ^ 2) - 1 / s)) * f x ^ 2)
  · refine Finset.sum_le_sum fun l _ => sub_nonneg.1 ((sq_nonneg (D f (vv i j l) x - ((if l = k then 1 else 0) / (z l ^ 2 + δ) - 1 / s) * z l * f x)).trans_eq ?_)
    --> l : Fin 3;  x✝ : l ∈ Finset.univ  ⊢ (long)
    split_ifs <;> field_simp <;> ring
  --> ⊢ ∑ l, (D f (vv i j l) x ^ 2 + ((if l = k then δ / (z.ofLp l ^ 2 + δ) ^ 2 - 2 / s * (z.ofLp l ^ 2 / (z.ofLp l ^ 2 + δ)) else 0) + (z.ofLp l ^ 2 * (3 / s ^ 2) - 1 / s)) * f x ^ 2) ≤ 2 * ((∑ k, D f (vv i j k) x * D f (vv i j k) x) / 2 + 0 * (f x * f x)) + (δ / (z.ofLp k ^ 2 + δ) ^ 2 - 2 / s * (z.ofLp k ^ 2 / (z.ofLp k ^ 2 + δ))) * f x ^ 2
  have a : ∑ l, z l ^ 2 = s - ε := by rw [Fin.sum_univ_three, ← nsq]; /-> ⊢ ‖z‖ ^ 2 = s - ε -/ linarith
  have b : (s - ε) * (3 / s ^ 2) ≤ 3 * s⁻¹ := by field_simp; /-> ⊢ s - ε ≤ s -/ linarith
  simp [Finset.sum_add_distrib, ← Finset.sum_mul, a, ← sq]
  --> ⊢ ∑ x_1, D f (vv i j x_1) x ^ 2 + (δ / (z.ofLp k ^ 2 + δ) ^ 2 - … + ((s - ε) * (3 / s ^ 2) - 3 * s⁻¹)) * f x ^ 2 ≤ 2 * ((∑ x_1, D f (vv i j x_1) x ^ 2) / 2) + (δ / (z.ofLp k ^ 2 + δ) ^ 2 - 2 / s * (z.ofLp k ^ 2 / (z.ofLp k ^ 2 + δ))) * f x ^ 2
  linear_combination f x ^ 2 * b
lemma hardy1 (n : i ≠ j) (hf : Test f) (k) {ε : ℝ} (e0 : 0 < ε) (z : ∀ x, (x i - x j) k = 0 → f x = 0) :
    Ex f (fun x => 2 / (‖x i - x j‖ ^ 2 + ε)) ≤ 2 * Q (vv i j) (fun _ => 0) f f := by
  obtain ⟨K, hK⟩ : ∃ K : ℝ, ∀ x, f x ^ 2 ≤ K ^ 2 * (x i - x j) k ^ 2 := by
    obtain ⟨K, hK⟩ := hf.lip
    --> K : NNReal;  hK : LipschitzWith K f
    refine ⟨K * ‖vv i j k‖, fun x => ?_⟩
    --> x : Conf N  ⊢ f x ^ 2 ≤ (↑K * ‖vv i j k‖) ^ 2 * (x i - x j).ofLp k ^ 2
    have := pow_le_pow_left₀ dist_nonneg (hK.dist_le_mul x (x + (-(x i - x j) k) • vv i j k)) 2
    --> this : dist (f x) (f (x + -(x i - x j).ofLp k • vv i j k)) ^ 2 ≤ (↑K * dist x (x + -(x i - x j).ofLp k • vv i j k)) ^ 2
    rw [z (x + _) (by rw [co_line n]; ring)] at this
    --> this : dist (f x) 0 ^ 2 ≤ (↑K * dist x (x + -(x i - x j).ofLp k • vv i j k)) ^ 2
    simp [norm_smul, mul_pow] at this ⊢; /-> this : f x ^ 2 ≤ ↑K ^ 2 * (((x j).ofLp k - (x i).ofLp k) ^ 2 * ‖vv i j k‖ ^ 2)  ⊢ f x ^ 2 ≤ ↑K ^ 2 * ‖vv i j k‖ ^ 2 * ((x i).ofLp k - (x j).ofLp k) ^ 2 -/ linarith
  suffices Tendsto (fun δ => Ex f (fun x => δ / ((x i - x j) k ^ 2 + δ) ^ 2 - 2 / (‖x i - x j‖ ^ 2 + ε) * ((x i - x j) k ^ 2 / ((x i - x j) k ^ 2 + δ)))) (𝓝[>] 0) (𝓝 (Ex f fun x => -1 * (2 / (‖x i - x j‖ ^ 2 + ε)))) by
    --> this : Tendsto (fun δ => Ex f fun x => δ / ((x i - x j).ofLp k ^ 2 + δ) ^ 2 - 2 / (‖x i - x j‖ ^ 2 + ε) * ((x i - x j).ofLp k ^ 2 / ((x i - x j).ofLp k ^ 2 + δ))) (𝓝[>] 0) (𝓝 (Ex f fun x => -1 * (2 / (‖x i - x j‖ ^ 2 + ε))))
    have := ge_of_tendsto (this.const_add _) (eventually_mem_nhdsWithin.mono fun δ h => hardy0 n hf k e0 h)
    --> this : 0 ≤ 2 * Q (vv i j) (fun x => 0) f f + Ex f fun x => -1 * (2 / (‖x i - x j‖ ^ 2 + ε))
    rw [Ex_cmul] at this; /-> this : 0 ≤ 2 * Q (vv i j) (fun x => 0) f f + -1 * Ex f fun x => 2 / (‖x i - x j‖ ^ 2 + ε) -/ linarith
  have fc := hf.1.cont
  --> fc : Continuous f
  refine tendsto_integral_filter_of_dominated_convergence ((tsupport f).indicator fun x => K ^ 2 + 2 / ε * 1 * f x ^ 2) (.of_forall fun _ => Measurable.aestronglyMeasurable (by fun_prop))
    (eventually_mem_nhdsWithin.mono fun δ (h : 0 < δ) => .of_forall fun x => ?_) ((ContinuousOn.integrableOn_compact hf.2 (by fun_prop)).integrable_indicator (isClosed_tsupport f).measurableSet) (.of_forall fun x => ?_)
  --> δ : ℝ;  h : 0 < δ;  x : Conf N
  --> ⊢ ‖(fun x => …) x * f x ^ 2‖ ≤ (tsupport f).indicator (fun x => K ^ 2 + 2 / ε * 1 * f x ^ 2) x
  · by_cases m : x ∈ tsupport f
    swap; /-> m : x ∉ tsupport f -/ simp [m, image_eq_zero_of_notMem_tsupport m]
    --> m : x ∈ tsupport f
    rw [indicator_of_mem m, sub_mul]
    --> ⊢ ‖… * f x ^ 2 - … * f x ^ 2‖ ≤ K ^ 2 + 2 / ε * 1 * f x ^ 2
    apply norm_sub_le_of_le <;> rw [norm_of_nonneg (by positivity)]
    --> ⊢ δ / ((x i - x j).ofLp k ^ 2 + δ) ^ 2 * f x ^ 2 ≤ K ^ 2
    · grw [hK x]; generalize (x i - x j) k = t
      --> t : ℝ  ⊢ δ / (t ^ 2 + δ) ^ 2 * (K ^ 2 * t ^ 2) ≤ K ^ 2
      field_simp; rw [← sub_nonneg]; ring_nf; /-> ⊢ 0 ≤ t ^ 2 * δ * K ^ 2 + t ^ 4 * K ^ 2 + δ ^ 2 * K ^ 2 -/ positivity
    --> ⊢ … ≤ 2 / ε * 1 * f x ^ 2
    · gcongr; simp; /-> ⊢ (x i - x j).ofLp k ^ 2 / ((x i - x j).ofLp k ^ 2 + δ) ≤ 1 -/ exact div_le_one_of_le₀ (by linarith) (by positivity)
  --> x : Conf N
  --> ⊢ Tendsto (fun n => (fun x => n / ((x i - x j).ofLp k ^ 2 + n) ^ 2 - 2 / (‖x i - x j‖ ^ 2 + ε) * ((x i - x j).ofLp k ^ 2 / ((x i - x j).ofLp k ^ 2 + n))) x * f x ^ 2) (𝓝[>] 0) (𝓝 ((fun x => -1 * (2 / (‖x i - x j‖ ^ 2 + ε))) x * f x ^ 2))
  · by_cases m : (x i - x j) k = 0
    --> m : (x i - x j).ofLp k = 0
    · simp [z x m]
    --> m : ¬(x i - x j).ofLp k = 0
    beta_reduce; generalize (x i - x j) k = t at m
    --> t : ℝ;  m : ¬t = 0
    --> ⊢ Tendsto (fun n => (n / (t ^ 2 + n) ^ 2 - 2 / (‖x i - x j‖ ^ 2 + ε) * (t ^ 2 / (t ^ 2 + n))) * f x ^ 2) (𝓝[>] 0) (𝓝 (-1 * (2 / (‖x i - x j‖ ^ 2 + ε)) * f x ^ 2))
    refine Tendsto.mul_const _ (Tendsto.mono_left ?_ nhdsWithin_le_nhds)
    --> ⊢ Tendsto (fun n => n / (t ^ 2 + n) ^ 2 - …) (𝓝 0) (𝓝 (-1 * (2 / (‖x i - x j‖ ^ 2 + ε))))
    have : ContinuousAt (fun δ => δ / (t ^ 2 + δ) ^ 2 - 2 / (‖x i - x j‖ ^ 2 + ε) * (t ^ 2 / (t ^ 2 + δ))) 0 := by fun_prop (disch := positivity)
    simpa [m] using this.tendsto
def rf (i j : Fin N) (k : Fin 3) : Conf N →L[ℝ] Conf N := LinearMap.toContinuousLinearMap
  ⟨⟨fun x => x + (-2 * (x i - x j) k) • vv i j k, fun _ _ => by simp; module⟩, fun _ _ => by simp; /-> ⊢ (2 * (x✝¹ * (x✝ i).ofLp k - x✝¹ * (x✝ j).ofLp k)) • vv i j k = x✝¹ • (2 * ((x✝ i).ofLp k - (x✝ j).ofLp k)) • vv i j k -/ module⟩
lemma rf_ap (k x) : rf i j k x = x + (-2 * (x i - x j) k) • vv i j k := rfl
lemma hardy (n : i ≠ j) (hf : Test f) {ε : ℝ} (e0 : 0 < ε) (z : ∀ x, f (x ∘ Equiv.swap i j) = - f x) :
    Ex f (fun x => 2 / (‖x i - x j‖ ^ 2 + ε)) ≤ 2 * Q (vv i j) (fun _ => 0) f f := by
  let W := fun x : Conf N => -1 / 2 * (2 / (‖x i - x j‖ ^ 2 + ε))
  have l : LI W := ((LL.const _).mul ((LL.const _).div (by fun_prop) fun _ => by positivity)).li
  have q : ∀ {f}, Test f → (Ex f (fun x => 2 / (‖x i - x j‖ ^ 2 + ε)) ≤ 2 * Q (vv i j) (fun _ => 0) f f ↔ 0 ≤ Q (vv i j) W f f) := fun hf => by
    --> hf : Test f✝
    --> ⊢ (Ex f✝ fun x => 2 / (‖x i - x j‖ ^ 2 + ε)) ≤ 2 * Q (vv i j) (fun x => 0) f✝ f✝ ↔ 0 ≤ Q (vv i j) W f✝ f✝
    rw [Q_pot l hf, Ex_cmul]; /-> ⊢ … ↔ 0 ≤ Q (vv i j) (fun x => 0) f✝ f✝ + -1 / 2 * Ex f✝ fun x => 2 / (‖x i - x j‖ ^ 2 + ε) -/ constructor <;> intro <;> linarith
  --> q : ∀ {f : Conf N → ℝ}, Test f → ((Ex f fun x => 2 / (‖x i - x j‖ ^ 2 + ε)) ≤ 2 * Q (vv i j) (fun x => 0) f f ↔ 0 ≤ Q (vv i j) W f f)
  have st : ∀ k {f}, Test f → ∀ s : ℝ, s = 1 → (Test (fun x => f x + s * f (rf i j k x)) → 0 ≤ Q (vv i j) W (fun x => f x + s * f (rf i j k x)) (fun x => f x + s * f (rf i j k x))) → 0 ≤ Q (vv i j) W f f := by
    rintro k f hf _ rfl h
    --> hf✝ : Test f✝;  z : ∀ (x : Fin N → Space), f✝ (x ∘ ⇑(Equiv.swap i j)) = -f✝ x;  k : Fin 3
    --> h : (Test fun x => f x + 1 * f ((rf i j k) x)) → 0 ≤ Q (vv i j) W (fun x => f x + 1 * f ((rf i j k) x)) fun x => f x + 1 * f ((rf i j k) x)
    have iv : Function.Involutive (rf i j k) := fun x => by simp only [rf_ap, co_line n]; /-> x : Conf N  ⊢ x + (-2 * (x i - x j).ofLp k) • vv i j k + (-2 * ((x i - x j).ofLp k + -2 * (x i - x j).ofLp k)) • vv i j k = x -/ module
    have T := hf.inv _ iv
    --> T : Test fun x => f ((rf i j k) x)
    have a := (q (hf.add (T.cmul (-1)))).1 (hardy1 n (hf.add (T.cmul (-1))) k e0 fun x h => by simp only [rf_ap, h]; /-> x : Conf N;  h : (x i - x j).ofLp k = 0  ⊢ f x + -1 * f (x + (-2 * 0) • vv i j k) = 0 -/ simp)
    --> a : 0 ≤ Q (vv i j) W (fun x => f x + -1 * f ((rf i j k) x)) fun x => f x + -1 * f ((rf i j k) x)
    have b := h (hf.add (T.cmul _))
    --> b : 0 ≤ Q (vv i j) W (fun x => f x + 1 * f ((rf i j k) x)) fun x => f x + 1 * f ((rf i j k) x)
    have : Q (vv i j) W (fun x => f (rf i j k x)) (fun x => f (rf i j k x)) = Q (vv i j) W f f := by
      rw [Q, Q, ← int_inv _ iv (qd _ W f f)]; congr; ext x
      --> x : Conf N
      --> ⊢ qd (vv i j) W (fun x => f ((rf i j k) x)) (fun x => f ((rf i j k) x)) x = qd (vv i j) W f f ((rf i j k) x)
      simp only [qd, D_clm]; congr 2
      --> ⊢ ∑ x_1, D f ((rf i j k) (vv i j x_1)) ((rf i j k) x) * D f ((rf i j k) (vv i j x_1)) ((rf i j k) x) = ∑ k_1, D f (vv i j k_1) ((rf i j k) x) * D f (vv i j k_1) ((rf i j k) x)
      · refine Finset.sum_congr rfl fun l _ => ?_
        --> l : Fin 3;  x✝ : l ∈ Finset.univ
        --> ⊢ D f ((rf i j k) (vv i j l)) ((rf i j k) x) * D f ((rf i j k) (vv i j l)) ((rf i j k) x) = D f (vv i j l) ((rf i j k) x) * D f (vv i j l) ((rf i j k) x)
        rw [rf_ap k (vv i j l), vv_rel n]
        --> ⊢ D f (vv i j l + (-2 * (e3 l).ofLp k) • vv i j k) ((rf i j k) x) * D f (vv i j l + (-2 * (e3 l).ofLp k) • vv i j k) ((rf i j k) x) = …
        by_cases e : k = l <;> simp [e3, e, two_smul, D, lineDeriv_neg]
      --> ⊢ W x = W ((rf i j k) x)
      · simp only [W, nsq, rf_ap]; congr 3
        --> ⊢ (x i - x j).ofLp 0 ^ 2 + (x i - x j).ofLp 1 ^ 2 + (x i - x j).ofLp 2 ^ 2 = ((x + (-2 * (x i - x j).ofLp k) • vv i j k) i - (x + (-2 * (x i - x j).ofLp k) • vv i j k) j).ofLp 0 ^ 2 + ((x + (-2 * (x i - x j).ofLp k) • vv i j k) i - (x + (-2 * (x i - x j).ofLp k) • vv i j k) j).ofLp 1 ^ 2 + ((x + (-2 * (x i - x j).ofLp k) • vv i j k) i - (x + (-2 * (x i - x j).ofLp k) • vv i j k) j).ofLp 2 ^ 2
        fin_cases k <;> simp [vv, ee, e3, n, n.symm] <;> ring
    rw [Q_quad l hf T, this] at a b; /-> a : 0 ≤ Q (vv i j) W f f + 2 * -1 * Q (vv i j) W (fun x => f ((rf i j k) x)) f + (-1) ^ 2 * Q (vv i j) W f f;  b : 0 ≤ Q (vv i j) W f f + 2 * 1 * Q (vv i j) W (fun x => f ((rf i j k) x)) f + 1 ^ 2 * Q (vv i j) W f f -/ linarith
  refine (q hf).2 (st 0 hf 1 rfl fun h => st 1 h 1 rfl fun h => (q h).1 (hardy1 n h 2 e0 fun x h => ?_))
  --> h✝¹ : Test fun x => f x + 1 * f ((rf i j 0) x)
  --> h✝ : Test fun x => f x + 1 * f ((rf i j 0) x) + 1 * (f ((rf i j 1) x) + 1 * f ((rf i j 0) ((rf i j 1) x)))
  --> x : Conf N;  h : (x i - x j).ofLp 2 = 0
  --> ⊢ f x + 1 * f ((rf i j 0) x) + 1 * (f ((rf i j 1) x) + 1 * f ((rf i j 0) ((rf i j 1) x))) = 0
  have h : x i 2 = x j 2 := by simpa [sub_eq_zero] using h
  have : rf i j 0 (rf i j 1 x) = x ∘ Equiv.swap i j ∧ rf i j 1 x = rf i j 0 x ∘ Equiv.swap i j := by
    constructor <;> ext a k <;> rcases eq_or_ne a i with rfl | hi <;> (try rcases eq_or_ne a j with rfl | hj) <;>
      fin_cases k <;> simp [rf_ap, vv, ee, e3, Equiv.swap_apply_def, n.symm, *] <;> ring
  simp only [this.1]; simp only [this.2, z]; /-> ⊢ f x + 1 * f ((rf i j 0) x) + 1 * (-f ((rf i j 0) x) + 1 * -f x) = 0 -/ ring
/-- What is left of the Schrödinger equation after the other electrons are bounded below. -/
structure PI (U : ℝ) (V f : Conf N → ℝ) (i j : Fin N) : Prop where
  n : i ≠ j
  t : Test f
  l : LI V
  h : ∀ b : ℝ → ℝ, LL (fun x : Conf N => b ‖x i - x j‖) → 2 * Q (vv i j) (fun _ => 0) (fun x => b ‖x i - x j‖ * f x) (fun x => b ‖x i - x j‖ * f x) +
    Ex (fun x => b ‖x i - x j‖ * f x) (fun x => cb (x i - x j) - U) ≤ Q (ee e3) V (fun x => b ‖x i - x j‖ * f x) (fun x => b ‖x i - x j‖ * f x)
lemma Ex_mul (g : Conf N → ℝ) : Ex (fun x => g x * f x) V = Ex f (fun x => V x * g x ^ 2) := by simp only [Ex, mul_pow, mul_assoc]
variable {U : ℝ}
lemma PI.ims (p : PI U V f i j) (b : ℝ → ℝ) (l : LL (fun x : Conf N => b ‖x i - x j‖)) : ∃ T, LI T ∧
    (∀ (x : Conf N) b', 0 < ‖x i - x j‖ → HasDerivAt b b' ‖x i - x j‖ → T x = (1 / ‖x i - x j‖ - U) * b ‖x i - x j‖ ^ 2 - b' ^ 2) ∧
    2 * Q (vv i j) (fun _ => 0) (fun x => b ‖x i - x j‖ * f x) (fun x => b ‖x i - x j‖ * f x) + Ex f T ≤ Q (ee e3) V (fun x => b ‖x i - x j‖ * b ‖x i - x j‖ * f x) f := by
  have l1 := ((li_cb i j).sub (LI.const U)).mul (l.pow 2).lb
  --> l1 : LI fun x => (cb (x i - x j) - U) * b ‖x i - x j‖ ^ 2
  have l2 := (LI.sum Finset.univ fun k => LI.pow 2 (LB.d l (ee e3 k))).div_const 2
  --> l2 : LI fun x => (∑ i_1, D (fun x => b ‖x i - x j‖) (ee e3 i_1) x ^ 2) / 2
  refine ⟨_, l1.sub l2, fun x b' h d => ?_, ?_⟩
  --> x : Conf N;  b' : ℝ;  h : 0 < ‖x i - x j‖;  d : HasDerivAt b b' ‖x i - x j‖
  --> ⊢ (cb (x i - x j) - U) * b ‖x i - x j‖ ^ 2 - (∑ i_1, D (fun x => b ‖x i - x j‖) (ee e3 i_1) x ^ 2) / 2 = …
  · congr 1
    --> ⊢ (∑ i_1, D (fun x => b ‖x i - x j‖) (ee e3 i_1) x ^ 2) / 2 = b' ^ 2
    simp only [((hd_r h _).comp d).eq, Fintype.sum_prod_type]
    --> ⊢ (∑ x_1, ∑ y, (b' * (inner ℝ (x i - x j) (ee e3 (x_1, y) i - ee e3 (x_1, y) j) / ‖x i - x j‖)) ^ 2) / 2 = b' ^ 2
    rw [Fintype.sum_eq_add i j p.n fun k n => by simp [ee, n.1.symm, n.2.symm]]
    --> ⊢ (∑ y, (b' * (inner ℝ (x i - x j) (ee e3 (i, y) i - ee e3 (i, y) j) / ‖x i - x j‖)) ^ 2 + ∑ y, (b' * (inner ℝ (x i - x j) (ee e3 (j, y) i - ee e3 (j, y) j) / ‖x i - x j‖)) ^ 2) / 2 = b' ^ 2
    generalize x i - x j = z at h
    --> z : Space;  h : 0 < ‖z‖
    --> ⊢ (∑ y, (b' * (inner ℝ z (ee e3 (i, y) i - ee e3 (i, y) j) / ‖z‖)) ^ 2 + ∑ y, (b' * (inner ℝ z (ee e3 (j, y) i - ee e3 (j, y) j) / ‖z‖)) ^ 2) / 2 = b' ^ 2
    simp [ee, p.n, p.n.symm, dot_e3, neg_div, mul_pow, ← Finset.mul_sum, unit3 h]
  --> ⊢ (… + Ex f fun x => (cb (x i - x j) - U) * b ‖x i - x j‖ ^ 2 - (∑ i_1, D (fun x => b ‖x i - x j‖) (ee e3 i_1) x ^ 2) / 2) ≤ …
  · have := p.h b l
    --> this : ((2 * Q (vv i j) (fun x => 0) (fun x => b ‖x i - x j‖ * f x) fun x => b ‖x i - x j‖ * f x) + Ex (fun x => b ‖x i - x j‖ * f x) fun x => cb (x i - x j) - U) ≤ Q (ee e3) V (fun x => b ‖x i - x j‖ * f x) fun x => b ‖x i - x j‖ * f x
    rw [Q_ims p.l p.t l, Ex_mul] at this
    --> this : (… + Ex f fun x => (cb (x i - x j) - U) * b ‖x i - x j‖ ^ 2) ≤ Q (ee e3) V (fun x => b ‖x i - x j‖ * b ‖x i - x j‖ * f x) f + Ex f fun x => (∑ k, D (fun x => b ‖x i - x j‖) (ee e3 k) x ^ 2) / 2
    rw [Ex_sub p.t l1 l2]; /-> ⊢ … + ((Ex f fun x => …) - Ex f fun x => …) ≤ … -/ linarith
lemma PI.lin (p : PI U V f i j) {B z : ℝ → ℝ} (W : ℝ → ℝ) (lB : LL B) (lz : LL z) (B0 : ∀ r, 0 ≤ r → 0 ≤ B r) (lW : LI fun x : Conf N => W ‖x i - x j‖)
    (h : ∀ᶠ r in cofinite, 0 < r → ∃ B' z' w, HasDerivAt B B' r ∧ HasDerivAt z z' r ∧ 0 ≤ w ∧ (z r * r - B' / 2) ^ 2 ≤ B r * w ∧ W r ≤ (1 / r - U) * B r - z' * r - 3 * z r - w) :
    Ex f (fun x => W ‖x i - x j‖) ≤ Q (ee e3) V (fun x => B ‖x i - x j‖ * f x) f := by
  refine le_of_forall_pos_le_add fun ε e0 => ?_
  --> ε : ℝ;  e0 : 0 < ε
  --> ⊢ (Ex f fun x => W ‖x i - x j‖) ≤ Q (ee e3) V (fun x => B ‖x i - x j‖ * f x) f + ε
  obtain ⟨δ, d0, hδ⟩ := exists_pos_mul_lt e0 (Q (ee e3) V f f + Ex f fun _ => U)
  --> δ : ℝ;  d0 : 0 < δ;  hδ : (Q (ee e3) V f f + Ex f fun x => U) * δ < ε
  have po : ∀ y : Space, 0 < B ‖y‖ + δ := fun y => by linarith [B0 _ (norm_nonneg y)]
  have l : LL fun x : Conf N => √(B ‖x i - x j‖ + δ) := LL.compAt (h := Real.sqrt) (by fun_prop) fun x => contDiffAt_sqrt (po _).ne'
  obtain ⟨T, lT, eT, q⟩ := p.ims (fun r => √(B r + δ)) l
  --> T : Conf N → ℝ;  lT : LI T
  --> eT : ∀ (x : Conf N) (b' : ℝ), 0 < ‖x i - x j‖ → HasDerivAt (fun r => √(B r + δ)) b' ‖x i - x j‖ → T x = (1 / ‖x i - x j‖ - U) * √(B ‖x i - x j‖ + δ) ^ 2 - b' ^ 2
  --> q : (2 * Q (vv i j) (fun x => 0) (fun x => √(B ‖x i - x j‖ + δ) * f x) fun x => √(B ‖x i - x j‖ + δ) * f x) + Ex f T ≤ Q (ee e3) V (fun x => √(B ‖x i - x j‖ + δ) * √(B ‖x i - x j‖ + δ) * f x) f
  simp only [mul_self_sqrt (po _).le, add_mul] at q
  --> q : … ≤ Q (ee e3) V (fun x => B ‖x i - x j‖ * f x + δ * f x) f
  rw [Q_add p.l (p.t.mul (by fun_prop)) (p.t.cmul _) p.t, Q_cmul] at q
  --> q : … ≤ Q (ee e3) V (fun x => B ‖x i - x j‖ * f x) f + δ * Q (ee e3) V f f
  have I := (((HI.of (qd_int (e := vv i j) (LI.const 0) (p.t.mul l) (p.t.mul l))).cmul 2).add (HI.of (p.t.intV lT))).sub ((HI.of (p.t.intV lW)).sub ((HI.of (p.t.intV (LI.const U))).cmul δ))
  have := (p.t.field (vv i j) (fun k x => z ‖x i - x j‖ * (x i - x j) k) (fun k => LL.mul (by fun_prop) ((ll_co k).comp (by fun_prop))) I.1 ?_).trans_eq I.2
  --> this : 0 ≤ ((2 * ∫ (x : Conf N), qd (vv i j) (fun x => 0) (fun x => √(B ‖x i - x j‖ + δ) * f x) (fun x => √(B ‖x i - x j‖ + δ) * f x) x) + ∫ (x : Conf N), T x * f x ^ 2) - ((∫ (x : Conf N), W ‖x i - x j‖ * f x ^ 2) - δ * ∫ (x : Conf N), U * f x ^ 2)
  · simp only [Q, Ex] at this q hδ ⊢; linarith
  --> ⊢ ∀ᵐ (x : Conf N), ∑ k, (D (fun x => z ‖x i - x j‖ * (x i - x j).ofLp k) (vv i j k) x * f x ^ 2 + 2 * (z ‖x i - x j‖ * (x i - x j).ofLp k) * f x * D f (vv i j k) x) ≤ 2 * qd (vv i j) (fun x => 0) (fun x => √(B ‖x i - x j‖ + δ) * f x) (fun x => √(B ‖x i - x j‖ + δ) * f x) x + T x * f x ^ 2 - (W ‖x i - x j‖ * f x ^ 2 - δ * (U * f x ^ 2))
  filter_upwards [ae_rr p.n h, p.t.1.ae] with x ⟨r0, B', z', w, dB, dz, w0, h1, h2⟩ df
  --> x : Conf N;  r0 : 0 < ‖x i - x j‖;  B' z' w : ℝ;  dB : HasDerivAt B B' ‖x i - x j‖
  --> dz : HasDerivAt z z' ‖x i - x j‖;  w0 : 0 ≤ w
  --> h1 : (z ‖x i - x j‖ * ‖x i - x j‖ - B' / 2) ^ 2 ≤ B ‖x i - x j‖ * w
  --> h2 : W ‖x i - x j‖ ≤ (1 / ‖x i - x j‖ - U) * B ‖x i - x j‖ - z' * ‖x i - x j‖ - 3 * z ‖x i - x j‖ - w
  --> df : ∀ (v : Conf N), HD f (D f v x) v x
  have db := (dB.add_const δ).sqrt (po _).ne'
  --> db : HasDerivAt (fun y => √(B y + δ)) (B' / (2 * √(B ‖x i - x j‖ + δ))) ‖x i - x j‖
  simp only [qd, eT x _ r0 db, (((hd_r r0 _).comp db).mul (df _)).eq, (((hd_r r0 _).comp dz).mul (hd_co p.n _ x)).eq, vv_rel p.n, dot_e3]
  clear * - r0 w0 h1 h2 po d0
  generalize x i - x j = y at *
  --> y : Space;  r0 : 0 < ‖y‖;  h1 : (z ‖y‖ * ‖y‖ - B' / 2) ^ 2 ≤ B ‖y‖ * w
  --> h2 : W ‖y‖ ≤ (1 / ‖y‖ - U) * B ‖y‖ - z' * ‖y‖ - 3 * z ‖y‖ - w  ⊢ (long)
  have b0 := sqrt_pos.2 (po y)
  --> b0 : 0 < √(B ‖y‖ + δ)  ⊢ (long)
  have b1 := sq_sqrt (po y).le
  --> b1 : √(B ‖y‖ + δ) ^ 2 = B ‖y‖ + δ  ⊢ (long)
  generalize √(B ‖y‖ + δ) = b at *
  -- the shift by δ
  --> b : ℝ;  b0 : 0 < b;  b1 : b ^ 2 = B ‖y‖ + δ
  --> ⊢ ∑ x_1, ((z' * (y.ofLp x_1 / ‖y‖) * y.ofLp x_1 + z ‖y‖ * 1) * f x ^ 2 + 2 * (z ‖y‖ * y.ofLp x_1) * f x * D f (vv i j x_1) x) ≤ 2 * ((∑ x_1, (B' / (2 * b) * (y.ofLp x_1 / ‖y‖) * f x + b * D f (vv i j x_1) x) * (B' / (2 * b) * (y.ofLp x_1 / ‖y‖) * f x + b * D f (vv i j x_1) x)) / 2 + 0 * (b * f x * (b * f x))) + ((1 / ‖y‖ - U) * b ^ 2 - (B' / (2 * b)) ^ 2) * f x ^ 2 - (W ‖y‖ * f x ^ 2 - δ * (U * f x ^ 2))
  have u := unit3 r0
  --> u : ∑ k, (y.ofLp k / ‖y‖) ^ 2 = 1
  obtain ⟨n, hn⟩ : ∃ n : Fin 3 → ℝ, ∀ k, y k = n k * ‖y‖ := ⟨fun k => y k / ‖y‖, fun k => by field_simp⟩
  obtain ⟨b', rfl⟩ : ∃ b', B' = b' * (2 * b) := ⟨B' / (2 * b), by field_simp⟩
  --> ⊢ … ≤ 2 * ((∑ x_1, (b' * (2 * b) / (2 * b) * (y.ofLp x_1 / ‖y‖) * f x + b * D f (vv i j x_1) x) * (b' * (2 * b) / (2 * b) * (y.ofLp x_1 / ‖y‖) * f x + b * D f (vv i j x_1) x)) / 2 + 0 * (b * f x * (b * f x))) + ((1 / ‖y‖ - U) * b ^ 2 - (b' * (2 * b) / (2 * b)) ^ 2) * f x ^ 2 - …
  simp only [hn, mul_div_cancel_right₀ _ r0.ne', mul_div_cancel_right₀ _ (mul_pos two_pos b0).ne', Fin.sum_univ_three] at u ⊢
  --> u : n 0 ^ 2 + n 1 ^ 2 + n 2 ^ 2 = 1  ⊢ (long)
  have k : ∀ s t : ℝ, 2 * (z ‖y‖ * ‖y‖ - b' * b) * s * t ≤ b ^ 2 * s ^ 2 + w * t ^ 2 := fun s t => by
    --> s t : ℝ  ⊢ 2 * (z ‖y‖ * ‖y‖ - b' * b) * s * t ≤ b ^ 2 * s ^ 2 + w * t ^ 2
    refine le_of_mul_le_mul_left ?_ (pow_pos b0 2)
    --> ⊢ b ^ 2 * (2 * (z ‖y‖ * ‖y‖ - b' * b) * s * t) ≤ b ^ 2 * (b ^ 2 * s ^ 2 + w * t ^ 2)
    linear_combination sq_nonneg (b ^ 2 * s - (z ‖y‖ * ‖y‖ - b' * b) * t) + t ^ 2 * h1 - w * t ^ 2 * b1 + δ * t ^ 2 * w0
  have k := fun l => k (D f (vv i j l) x) (n l * f x)
  --> k : ∀ (l : Fin 3), 2 * (z ‖y‖ * ‖y‖ - b' * b) * D f (vv i j l) x * (n l * f x) ≤ b ^ 2 * D f (vv i j l) x ^ 2 + w * (n l * f x) ^ 2
  --> ⊢ (long)
  linear_combination k 0 + k 1 + k 2 + f x ^ 2 * h2 + (w + z' * ‖y‖ - b' ^ 2) * f x ^ 2 * u - (1 / ‖y‖ - U) * f x ^ 2 * b1 + f x ^ 2 / ‖y‖ * d0.le
def ind (ε r : ℝ) : ℝ := if r < ε then 1 else 0
lemma li_ind (ε : ℝ) (i j : Fin N) : LI fun x : Conf N => ind ε ‖x i - x j‖ := (LB.ind (LL.lb (by fun_prop)) ε).li
def Ctl (U c ε : ℝ) (K : ℝ → ℝ) : Prop := ∃ B : Space → ℝ, Test B ∧ ∀ N (V f : Conf N → ℝ) i j, PI U V f i j →
  Ex f (fun x => c / ε ^ 3 * ind ε ‖x i - x j‖ - K ‖x i - x j‖) ≤ Q (ee e3) V (fun x => B (x i - x j) * f x) f
lemma test_rad {B : ℝ → ℝ} (l : LL B) (R) (h : ∀ r, R < r → B r = 0) : Test fun z : Space => B ‖z‖ :=
  ⟨by fun_prop, .intro (isCompact_closedBall 0 R) fun x k => h _ (by simpa using k)⟩
def cl (ε R r : ℝ) : ℝ := min (max r ε) R
@[fun_prop] lemma cl_l (ε R) : LL (cl ε R) := by unfold cl; /-> ⊢ LL fun r => min (max r ε) R -/ fun_prop
lemma cl_cases {ε R : ℝ} (l : ε < R) : ∀ᶠ r in cofinite, (r < ε ∧ ∀ᶠ s in 𝓝 r, cl ε R s = ε ∧ min s ε = s) ∨
    (ε < r ∧ r < R ∧ ∀ᶠ s in 𝓝 r, cl ε R s = s ∧ min s ε = ε) ∨ (R < r ∧ ∀ᶠ s in 𝓝 r, cl ε R s = R ∧ min s ε = ε) := by
  filter_upwards [eventually_cofinite_ne ε, eventually_cofinite_ne R] with r a b
  --> r : ℝ;  a : r ≠ ε;  b : r ≠ R
  rcases a.lt_or_gt with a | a
  --> a : r < ε
  · exact .inl ⟨a, (eventually_lt_nhds a).mono fun s h => by simp [cl, h.le, l.le]⟩
  --> a : ε < r
  rcases b.lt_or_gt with b | b
  --> b : r < R
  · exact .inr (.inl ⟨a, b, eventually_of_mem (Icc_mem_nhds a b) fun s h => by simp [cl, h.1, h.2]⟩)
  --> b : R < r
  · exact .inr (.inr ⟨b, (eventually_gt_nhds b).mono fun s h => by simp [cl, h.le, (l.trans h).le]⟩)
structure Dual (U R c : ℝ) (β β' ζ ζ' X : ℝ → ℝ) : Prop where
  R0 : 0 < R
  c0 : 0 < c
  db : ∀ r, HasDerivAt β (β' r) r
  dz : ∀ r, HasDerivAt ζ (ζ' r) r
  cb : Continuous β'
  cX : Continuous X
  lz : LL ζ
  ze : ∀ r, ζ r = r * β r * X r + (r * β' r - β r) / 2
  b0 : ∀ r ∈ Icc 0 R, 0 ≤ β r
  bR : β R = 0
  zR : ζ R = 0
  c1 : c < 3 / 2 * β 0
  h : ∀ r ∈ Icc 0 R, 0 ≤ (1 - U * r) * β r + r - r ^ 2 / R - ζ' r - r * β r * X r ^ 2
lemma Dual.ctl {R c β β' ζ ζ' X} (d : Dual U R c β β' ζ ζ' X) : ∀ᶠ ε in 𝓝[>] 0, Ctl U c ε (KR R) := by
  have cd : ContDiff ℝ 1 β := contDiff_one_iff_deriv.2 ⟨fun r => (d.db r).differentiableAt, by rw [deriv_eq d.db]; /-> ⊢ Continuous β' -/ exact d.cb⟩
  have lb := LL.of cd; have lz := d.lz
  --> lb : LL β;  lz : LL ζ
  have := lb.cont; have := lz.cont; have := d.cb; have := d.cX; have R0 := d.R0
  --> this✝² : Continuous β;  this✝¹ : Continuous ζ;  this✝ : Continuous β';  this : Continuous X
  --> R0 : 0 < R
  have ev : ∀ g : ℝ → ℝ, Continuous g → 0 < g 0 → ∀ᶠ ε in 𝓝[>] 0, 0 < g ε := fun g a b => (continuousAt_const.eventually_lt a.continuousAt b).filter_mono nhdsWithin_le_nhds
  filter_upwards [Ioo_mem_nhdsGT R0, ev (fun r => β r - r * β' r) (by fun_prop) (by linarith [d.c0, d.c1]), ev (fun r => 1 - U * r) (by fun_prop) (by simp),
    ev (fun r => -3 * ζ r - r ^ 2 * β r * X r ^ 2 - c) (by fun_prop) (by linarith [d.ze 0, d.c1])] with ε ⟨e0, e1⟩ h1 h2 h3
  --> ε : ℝ;  e0 : 0 < ε;  e1 : ε < R;  h1 : 0 < β ε - ε * β' ε;  h2 : 0 < 1 - U * ε
  --> h3 : 0 < -3 * ζ ε - ε ^ 2 * β ε * X ε ^ 2 - c
  have c0 : ∀ r, 0 < cl ε R r := fun r => by unfold cl; /-> r : ℝ  ⊢ 0 < min (max r ε) R -/ positivity
  let s := (β ε - ε * β' ε) / (2 * ε ^ 3)
  have s0 : 0 < s := by positivity
  let B := fun r => β (cl ε R r) / cl ε R r + s * (ε ^ 2 - min r ε ^ 2)
  let z := fun r => ζ (cl ε R r) / cl ε R r ^ 3
  have lB : LL B := (LL.div (by fun_prop) (by fun_prop) fun r => (c0 r).ne').add (by fun_prop)
  have lz : LL z := LL.div (by fun_prop) (by fun_prop) fun r => (pow_pos (c0 r) 3).ne'
  refine ⟨_, test_rad lB R fun r h => by simp [B, cl, h.le, (e1.trans h).le, d.bR], fun N V f i j p =>
    p.lin (fun r => c / ε ^ 3 * ind ε r - KR R r) lB lz (fun r h => ?_) ((LI.mul' (LB.const _) (li_ind _ _ _)).sub (li_KR R0 _ _)) ?_⟩
  --> N : ℕ;  V f : Conf N → ℝ;  i j : Fin N;  p : PI U V f i j;  r : ℝ;  h : 0 ≤ r  ⊢ 0 ≤ B r
  · exact add_nonneg (div_nonneg (d.b0 _ ⟨(c0 r).le, min_le_right _ _⟩) (c0 r).le) (mul_nonneg s0.le (sub_nonneg.2 (by gcongr; /-> ⊢ min r ε ≤ ε -/ simp)))
  --> N : ℕ;  V f : Conf N → ℝ;  i j : Fin N;  p : PI U V f i j
  --> ⊢ ∀ᶠ (r : ℝ) in cofinite, 0 < r → ∃ B' z' w, HasDerivAt B B' r ∧ HasDerivAt z z' r ∧ 0 ≤ w ∧ (z r * r - B' / 2) ^ 2 ≤ B r * w ∧ c / ε ^ 3 * ind ε r - KR R r ≤ (1 / r - U) * B r - z' * r - 3 * z r - w
  filter_upwards [cl_cases e1] with r h r0
  --> r : ℝ
  --> h : (r < ε ∧ ∀ᶠ (s : ℝ) in 𝓝 r, cl ε R s = ε ∧ min s ε = s) ∨ (ε < r ∧ r < R ∧ ∀ᶠ (s : ℝ) in 𝓝 r, cl ε R s = s ∧ min s ε = ε) ∨ R < r ∧ ∀ᶠ (s : ℝ) in 𝓝 r, cl ε R s = R ∧ min s ε = ε
  --> r0 : 0 < r
  rcases h with ⟨a, h⟩ | ⟨a, b, h⟩ | ⟨a, h⟩ <;> have k := h.self_of_nhds
  --> a : r < ε;  h : ∀ᶠ (s : ℝ) in 𝓝 r, cl ε R s = ε ∧ min s ε = s;  k : cl ε R r = ε ∧ min r ε = r
  · have b0 := d.b0 ε ⟨e0.le, e1.le⟩
    --> b0 : 0 ≤ β ε
    have q : 0 ≤ s * (ε ^ 2 - r ^ 2) := mul_nonneg s0.le (by nlinarith)
    refine ⟨_, _, β ε / ε * X ε ^ 2, ((((hasDerivAt_pow 2 r).const_sub (ε ^ 2)).const_mul s).const_add (β ε / ε)).congr_of_eventuallyEq (h.mono fun _ h => by simp only [B, h]),
      (hasDerivAt_const r (ζ ε / ε ^ 3)).congr_of_eventuallyEq (h.mono fun _ h => by simp only [z, h]), by positivity, ?_, ?_⟩ <;> simp only [B, z, k]
    --> ⊢ (ζ ε / ε ^ 3 * r - s * -(↑2 * r ^ (2 - 1)) / 2) ^ 2 ≤ (β ε / ε + s * (ε ^ 2 - r ^ 2)) * (β ε / ε * X ε ^ 2)
    · calc _ = (β ε / ε * X ε) ^ 2 * (r / ε) ^ 2 := by simp only [d.ze, s]; norm_num; field_simp; /-> ⊢ (ε * β ε * X ε * 2 + (ε * β' ε - β ε) - -(β ε - ε * β' ε)) ^ 2 = ε ^ 2 * β ε ^ 2 * X ε ^ 2 * 2 ^ 2 -/ ring
        _ ≤ (β ε / ε * X ε) ^ 2 * 1 ^ 2 := by gcongr; /-> ⊢ r / ε ≤ 1 -/ exact (div_le_one e0).2 a.le
        _ ≤ _ := by linear_combination β ε / ε * X ε ^ 2 * q
    --> ⊢ c / ε ^ 3 * ind ε r - KR R r ≤ (1 / r - U) * (β ε / ε + s * (ε ^ 2 - r ^ 2)) - 0 * r - 3 * (ζ ε / ε ^ 3) - β ε / ε * X ε ^ 2
    · have u : U ≤ 1 / r := le_trans (b := 1 / ε) (by field_simp; linarith) (by gcongr)
      have := mul_nonneg (sub_nonneg.2 u) (add_nonneg (div_nonneg b0 e0.le) q)
      --> this : 0 ≤ (1 / r - U) * (β ε / ε + s * (ε ^ 2 - r ^ 2))
      have : c / ε ^ 3 ≤ -3 * (ζ ε / ε ^ 3) - β ε / ε * X ε ^ 2 := by field_simp; /-> ⊢ c ≤ -(3 * ζ ε) - ε ^ 2 * β ε * X ε ^ 2 -/ linarith
      rw [ind, if_pos a]; /-> ⊢ c / ε ^ 3 * 1 - KR R r ≤ … -/ linarith [KR_nn (R := R) r0]
  --> a : ε < r;  b : r < R;  h : ∀ᶠ (s : ℝ) in 𝓝 r, cl ε R s = s ∧ min s ε = ε
  --> k : cl ε R r = r ∧ min r ε = ε
  · have b0 := d.b0 r ⟨r0.le, b.le⟩
    --> b0 : 0 ≤ β r
    refine ⟨_, _, β r / r * X r ^ 2, ((d.db r).fun_div (hasDerivAt_id' r) r0.ne').congr_of_eventuallyEq (h.mono fun _ h => by simp [B, h.1, h.2]),
      ((d.dz r).fun_div (hasDerivAt_pow 3 r) (by positivity)).congr_of_eventuallyEq (h.mono fun _ h => by simp only [z, h]), by positivity, le_of_eq ?_, ?_⟩ <;> simp only [B, z, k]
    --> ⊢ (ζ r / r ^ 3 * r - (β' r * r - β r * 1) / r ^ 2 / 2) ^ 2 = (β r / r + s * (ε ^ 2 - ε ^ 2)) * (β r / r * X r ^ 2)
    · rw [d.ze]; field_simp; /-> ⊢ (r * β r * X r * 2 + (r * β' r - β r) - (r * β' r - β r)) ^ 2 = r ^ 2 * β r * X r ^ 2 * 2 ^ 2 * (β r + r * s * ε ^ 2 * (1 - 1)) -/ ring
    --> ⊢ c / ε ^ 3 * ind ε r - KR R r ≤ (1 / r - U) * (β r / r + s * (ε ^ 2 - ε ^ 2)) - (ζ' r * r ^ 3 - ζ r * (↑3 * r ^ (3 - 1))) / (r ^ 3) ^ 2 * r - 3 * (ζ r / r ^ 3) - β r / r * X r ^ 2
    · refine sub_nonneg.1 ((div_nonneg (d.h r ⟨r0.le, b.le⟩) (sq_nonneg r)).trans_eq ?_)
      --> ⊢ ((1 - U * r) * β r + r - r ^ 2 / R - ζ' r - r * β r * X r ^ 2) / r ^ 2 = … - (c / ε ^ 3 * ind ε r - KR R r)
      simp [ind, KR, cut, b, a.not_gt]; field_simp; /-> ⊢ r * (((1 - U * r) * β r + r) * R - r ^ 2 - R * ζ' r - r * β r * R * X r ^ 2) = R * (r * (1 - U * r) * β r - (r * ζ' r - ζ r * 3) - ζ r * 3 - r ^ 2 * β r * X r ^ 2) - r ^ 2 * (r - R) -/ ring
  --> a : R < r;  h : ∀ᶠ (s : ℝ) in 𝓝 r, cl ε R s = R ∧ min s ε = ε;  k : cl ε R r = R ∧ min r ε = ε
  · refine ⟨_, _, 0, (hasDerivAt_const r 0).congr_of_eventuallyEq (h.mono fun _ h => by simp [B, h.1, h.2, d.bR]),
      (hasDerivAt_const r 0).congr_of_eventuallyEq (h.mono fun _ h => by simp [z, h.1, d.zR]), ?_⟩
    --> ⊢ 0 ≤ 0 ∧ (z r * r - 0 / 2) ^ 2 ≤ B r * 0 ∧ c / ε ^ 3 * ind ε r - KR R r ≤ (1 / r - U) * B r - 0 * r - 3 * z r - 0
    simp [B, z, k.1, k.2, d.bR, d.zR, ind, KR, cut, a.not_gt, (e1.trans a).not_gt]
lemma same_ctl (hU : U ≤ 4) {ε : ℝ} (e0 : 0 < ε) (e1 : ε < 1 / 4) : ∃ B : Space → ℝ, Test B ∧ ∀ N (V f : Conf N → ℝ) i j, PI U V f i j →
    (∀ x, f (x ∘ Equiv.swap i j) = - f x) →
    Ex f (fun x => (1 / ε) ^ 4 / 4 * ind ε ‖x i - x j‖ - 1000 * ind (1 / 2) ‖x i - x j‖) ≤ Q (ee e3) V (fun x => B (x i - x j) * f x) f := by
  have e2 : ε < 1 / 2 := by linarith
  let b := fun r => 1 / cl ε (1 / 2) r - 2
  have lb : LL b := (LL.div (by fun_prop) (by fun_prop) fun r => by unfold cl; positivity).sub (LL.const _)
  refine ⟨_, test_rad (lb.mul lb) (1 / 2) fun r h => by norm_num [b, cl, h.le], fun N V f i j p an => ?_⟩
  --> N : ℕ;  V f : Conf N → ℝ;  i j : Fin N;  p : PI U V f i j
  --> an : ∀ (x : Fin N → Space), f (x ∘ ⇑(Equiv.swap i j)) = -f x
  --> ⊢ … ≤ Q (ee e3) V (fun x => b ‖x i - x j‖ * b ‖x i - x j‖ * f x) f
  have l : LL fun x : Conf N => b ‖x i - x j‖ := lb.comp (by fun_prop)
  obtain ⟨T, lT, eT, q⟩ := p.ims b l
  --> T : Conf N → ℝ;  lT : LI T
  --> eT : ∀ (x : Conf N) (b' : ℝ), 0 < ‖x i - x j‖ → HasDerivAt b b' ‖x i - x j‖ → T x = (1 / ‖x i - x j‖ - U) * b ‖x i - x j‖ ^ 2 - b' ^ 2
  --> q : (2 * Q (vv i j) (fun x => 0) (fun x => b ‖x i - x j‖ * f x) fun x => b ‖x i - x j‖ * f x) + Ex f T ≤ Q (ee e3) V (fun x => b ‖x i - x j‖ * b ‖x i - x j‖ * f x) f
  have h := hardy p.n (p.t.mul l) (ε := ε ^ 2 / 4) (by positivity) fun x => by simp [an, norm_sub_rev]
  --> h : (Ex (fun x => b ‖x i - x j‖ * f x) fun x => 2 / (‖x i - x j‖ ^ 2 + ε ^ 2 / 4)) ≤ 2 * Q (vv i j) (fun x => 0) (fun x => b ‖x i - x j‖ * f x) fun x => b ‖x i - x j‖ * f x
  have l2 : LI fun x : Conf N => 2 / (‖x i - x j‖ ^ 2 + ε ^ 2 / 4) * b ‖x i - x j‖ ^ 2 := (((LL.const _).div (by fun_prop) fun _ => by positivity).mul (l.pow 2)).li
  refine le_trans ?_ ((add_le_add h le_rfl).trans q)
  --> ⊢ … ≤ (Ex (fun x => b ‖x i - x j‖ * f x) fun x => 2 / (‖x i - x j‖ ^ 2 + ε ^ 2 / 4)) + Ex f T
  rw [Ex_mul, ← Ex_add p.t l2 lT]
  --> ⊢ … ≤ Ex f fun x => 2 / (‖x i - x j‖ ^ 2 + ε ^ 2 / 4) * b ‖x i - x j‖ ^ 2 + T x
  refine Ex_mono p.t ((LI.mul' (LB.const _) (li_ind _ _ _)).sub (LI.mul' (LB.const _) (li_ind _ _ _))) (l2.add lT) ?_
  --> ⊢ ∀ᵐ (x : Conf N), … ≤ …
  filter_upwards [ae_rr p.n ((cl_cases e2).mono fun r h _ => h)] with x ⟨r0, h⟩
  --> x : Conf N;  r0 : 0 < ‖x i - x j‖
  --> h : (‖x i - x j‖ < ε ∧ ∀ᶠ (s : ℝ) in 𝓝 ‖x i - x j‖, cl ε (1 / 2) s = ε ∧ min s ε = s) ∨ (ε < ‖x i - x j‖ ∧ ‖x i - x j‖ < 1 / 2 ∧ ∀ᶠ (s : ℝ) in 𝓝 ‖x i - x j‖, cl ε (1 / 2) s = s ∧ min s ε = ε) ∨ 1 / 2 < ‖x i - x j‖ ∧ ∀ᶠ (s : ℝ) in 𝓝 ‖x i - x j‖, cl ε (1 / 2) s = 1 / 2 ∧ min s ε = ε
  replace eT := (eT x · r0)
  --> eT : ∀ (x_1 : ℝ), HasDerivAt b x_1 ‖x i - x j‖ → T x = (1 / ‖x i - x j‖ - U) * b ‖x i - x j‖ ^ 2 - x_1 ^ 2
  generalize ‖x i - x j‖ = r at *
  --> r : ℝ;  r0 : 0 < r
  --> h : (r < ε ∧ ∀ᶠ (s : ℝ) in 𝓝 r, cl ε (1 / 2) s = ε ∧ min s ε = s) ∨ (ε < r ∧ r < 1 / 2 ∧ ∀ᶠ (s : ℝ) in 𝓝 r, cl ε (1 / 2) s = s ∧ min s ε = ε) ∨ 1 / 2 < r ∧ ∀ᶠ (s : ℝ) in 𝓝 r, …
  --> eT : ∀ (x_1 : ℝ), HasDerivAt b x_1 r → T x = (1 / r - U) * b r ^ 2 - x_1 ^ 2
  --> ⊢ (1 / ε) ^ 4 / 4 * ind ε r - 1000 * ind (1 / 2) r ≤ 2 / (r ^ 2 + ε ^ 2 / 4) * b r ^ 2 + T x
  have cmp : ∀ m, r ≤ m → ε ≤ m → 8 / 5 * (1 / m) ^ 2 - 4 ≤ 2 / (r ^ 2 + ε ^ 2 / 4) + (1 / r - U) := fun m a b => by
    --> lb : LL b✝;  l : LL fun x => b✝ ‖x i - x j‖
    --> q : (2 * Q (vv i j) (fun x => 0) (fun x => b✝ ‖x i - x j‖ * f x) fun x => b✝ ‖x i - x j‖ * f x) + Ex f T ≤ Q (ee e3) V (fun x => b✝ ‖x i - x j‖ * b✝ ‖x i - x j‖ * f x) f
    --> h✝ : (Ex (fun x => b✝ ‖x i - x j‖ * f x) fun x => 2 / (‖x i - x j‖ ^ 2 + ε ^ 2 / 4)) ≤ 2 * Q (vv i j) (fun x => 0) (fun x => b✝ ‖x i - x j‖ * f x) fun x => b✝ ‖x i - x j‖ * f x
    --> l2 : LI fun x => 2 / (‖x i - x j‖ ^ 2 + ε ^ 2 / 4) * b✝ ‖x i - x j‖ ^ 2
    --> eT : ∀ (x_1 : ℝ), HasDerivAt b✝ x_1 r → T x = (1 / r - U) * b✝ r ^ 2 - x_1 ^ 2;  m : ℝ;  a : r ≤ m
    --> b : ε ≤ m  ⊢ 8 / 5 * (1 / m) ^ 2 - 4 ≤ 2 / (r ^ 2 + ε ^ 2 / 4) + (1 / r - U)
    have : 2 / (m ^ 2 + m ^ 2 / 4) ≤ 2 / (r ^ 2 + ε ^ 2 / 4) := by gcongr
    linear_combination this + hU + (one_div_pos.2 r0).le
  rcases h with ⟨a, h⟩ | ⟨a, a', h⟩ | ⟨a, h⟩ <;> have k := h.self_of_nhds
  --> a : r < ε;  h : ∀ᶠ (s : ℝ) in 𝓝 r, cl ε (1 / 2) s = ε ∧ min s ε = s
  --> k : cl ε (1 / 2) r = ε ∧ min r ε = r
  · rw [eT _ ((hasDerivAt_const r (1 / ε - 2)).congr_of_eventuallyEq (h.mono fun _ h => by simp only [b, h]))]
    --> ⊢ … ≤ 2 / (r ^ 2 + ε ^ 2 / 4) * b r ^ 2 + ((1 / r - U) * b r ^ 2 - 0 ^ 2)
    simp only [b, k, ind, if_pos a, if_pos (a.trans e2)]
    --> ⊢ (1 / ε) ^ 4 / 4 * 1 - 1000 * 1 ≤ 2 / (r ^ 2 + ε ^ 2 / 4) * (1 / ε - 2) ^ 2 + ((1 / r - U) * (1 / ε - 2) ^ 2 - 0 ^ 2)
    have : ∀ t : ℝ, 0 ≤ t → 0 ≤ (8 / 5 * (t + 4) ^ 2 - 4) * (t + 2) ^ 2 - (t + 4) ^ 4 / 4 := fun t _ => by ring_nf; /-> t : ℝ;  x✝ : 0 ≤ t  ⊢ 0 ≤ 112 / 5 + t * (368 / 5) + t ^ 2 * (276 / 5) + t ^ 3 * (76 / 5) + t ^ 4 * (27 / 20) -/ positivity
    linear_combination (1 / ε - 2) ^ 2 * cmp ε a.le le_rfl + this (1 / ε - 4) (by field_simp; /-> ⊢ 0 * ε ≤ 1 - ε * 4 -/ linarith)
  --> a : ε < r;  a' : r < 1 / 2;  h : ∀ᶠ (s : ℝ) in 𝓝 r, cl ε (1 / 2) s = s ∧ min s ε = ε
  --> k : cl ε (1 / 2) r = r ∧ min r ε = ε
  · rw [eT _ (((hasDerivAt_inv r0.ne').sub_const 2).congr_of_eventuallyEq (h.mono fun _ h => by simp only [b, h]; /-> h : cl ε (1 / 2) x✝ = x✝ ∧ min x✝ ε = ε  ⊢ 1 / x✝ - 2 = x✝⁻¹ - 2 -/ simp))]
    --> ⊢ … ≤ 2 / (r ^ 2 + ε ^ 2 / 4) * b r ^ 2 + ((1 / r - U) * b r ^ 2 - (-(r ^ 2)⁻¹) ^ 2)
    simp only [b, k, ind, if_pos a', if_neg a.not_gt]
    --> ⊢ (1 / ε) ^ 4 / 4 * 0 - 1000 * 1 ≤ 2 / (r ^ 2 + ε ^ 2 / 4) * (1 / r - 2) ^ 2 + ((1 / r - U) * (1 / r - 2) ^ 2 - (-(r ^ 2)⁻¹) ^ 2)
    have : ∀ t : ℝ, -1000 ≤ (8 / 5 * t ^ 2 - 4) * (t - 2) ^ 2 - t ^ 4 := fun t => by nlinarith [sq_nonneg (t ^ 2 - 16 / 3 * t - 20), sq_nonneg (t - 6)]
    linear_combination (1 / r - 2) ^ 2 * cmp r le_rfl a.le + this (1 / r)
  --> a : 1 / 2 < r;  h : ∀ᶠ (s : ℝ) in 𝓝 r, cl ε (1 / 2) s = 1 / 2 ∧ min s ε = ε
  --> k : cl ε (1 / 2) r = 1 / 2 ∧ min r ε = ε
  · rw [eT _ ((hasDerivAt_const r 0).congr_of_eventuallyEq (h.mono fun _ h => by simp only [b, h]; /-> h : cl ε (1 / 2) x✝ = 1 / 2 ∧ min x✝ ε = ε  ⊢ 1 / (1 / 2) - 2 = 0 -/ simp))]
    --> ⊢ … ≤ 2 / (r ^ 2 + ε ^ 2 / 4) * b r ^ 2 + ((1 / r - U) * b r ^ 2 - 0 ^ 2)
    simp only [b, k, ind, if_neg a.not_gt, if_neg (e2.trans a).not_gt]; /-> ⊢ (1 / ε) ^ 4 / 4 * 0 - 1000 * 0 ≤ 2 / (r ^ 2 + ε ^ 2 / 4) * (1 / (1 / 2) - 2) ^ 2 + ((1 / r - U) * (1 / (1 / 2) - 2) ^ 2 - 0 ^ 2) -/ simp
end Pair

/-! The spin-shift inequality, and the bound from abstract certificates. -/
section Main
variable {N : ℕ} {σ : Fin N → Bool} {f V : Conf N → ℝ} {i j : Fin N} {β : Space → ℝ} {E U : ℝ}
lemma LL.aed (hf : Test f) : ∀ᵐ x, ∀ k, D f (vv i j k) x = (D f (ee e3 (i, k)) x - D f (ee e3 (j, k)) x) / 2 := by
  filter_upwards [hf.lip.choose_spec.ae_differentiableAt] with x h k
  --> x : Conf N;  h : DifferentiableAt ℝ f x;  k : Fin 3
  simp [D, h.lineDeriv_eq_fderiv, vv]; /-> ⊢ 2⁻¹ * ((fderiv ℝ f x) (ee e3 (i, k)) - (fderiv ℝ f x) (ee e3 (j, k))) = ((fderiv ℝ f x) (ee e3 (i, k)) - (fderiv ℝ f x) (ee e3 (j, k))) / 2 -/ ring
lemma nn_of_le (h : 0 ≤ ∫ x, f x) (i : Integrable f) (l : ∀ᵐ x, f x ≤ V x) : 0 ≤ ∫ x, V x := by
  by_cases I : Integrable V
  --> I : Integrable V volume
  · exact h.trans (integral_mono_ae i I l)
  --> I : ¬Integrable V volume
  · rw [integral_undef I]
lemma kin_int (hf : Test f) (i) : Integrable (kin f i) := by have := hf.1; unfold kin; /-> this : LL f  ⊢ Integrable (fun x => (∑ k, D f (ee e3 (i, k)) x ^ 2) / 2) volume -/ tint hf
lemma Cert.li_K (c : Cert) (i j : Fin N) : LI fun x : Conf N => Kf c.a c.p ‖x i - x j‖ := by
  have : LB fun x : Conf N => pot (c.μ 0) (x i - x j) := ⟨(c.den 0).pm.comp (by fun_prop), fun _ => ⟨_, fun _ _ => (c.den 0).pb.choose_spec _⟩⟩
  simpa only [Kf, c.p1, cb, c.pot_eq, sub_zero] using (li_cb i j).sub this.li
lemma Cert.pair (c : Cert) (h : c.Scr U) (hβ : Den β) (βl : ∀ t, 4 * π * β t ≤ ka) (P : Pos fun x : Conf N => VV β x - E)
    (hf : Test f) (an : Anti σ f) (n : i ≠ j) : PI U (fun x => VV β x - E) f i j := by
  refine ⟨n, hf, (hβ.vv.sub E).li, fun b l => ?_⟩
  --> b : ℝ → ℝ;  l : LL fun x => b ‖x i - x j‖
  --> ⊢ ((2 * Q (vv i j) (fun x => 0) (fun x => b ‖x i - x j‖ * f x) fun x => b ‖x i - x j‖ * f x) + Ex (fun x => b ‖x i - x j‖ * f x) fun x => cb (x i - x j) - U) ≤ Q (ee e3) (fun x => VV β x - E) (fun x => b ‖x i - x j‖ * f x) fun x => b ‖x i - x j‖ * f x
  obtain ⟨M, rfl⟩ : ∃ M, N = M + 2 := ⟨N - 2, by omega⟩
  have T := hf.mul l
  --> T : Test fun x => b ‖x i - x j‖ * f x
  set F := fun x : Conf (M + 2) => b ‖x i - x j‖ * f x
  --> ⊢ (2 * Q (vv i j) (fun x => 0) F F + Ex F fun x => cb (x i - x j) - U) ≤ Q (ee e3) (fun x => VV β x - E) F F
  have I := (HI.of (qd_int (e := ee e3) (hβ.vv.sub E).li T T)).sub (HI.of (T.intV ((li_cb i j).sub (LI.const U))))
  --> I : HI volume (fun x => qd (ee e3) (fun x => VV β x - E) F F x - (cb (x i - x j) - U) * F x ^ 2) ((∫ (x : Conf (M + 2)), qd (ee e3) (fun x => VV β x - E) F F x) - ∫ (x : Conf (M + 2)), (cb (x i - x j) - U) * F x ^ 2)
  have q := (HI.of (I.sub ((HI.of (kin_int T i)).add (HI.of (kin_int T j)))).1).le (I.sub ((HI.of (qd_int (e := vv i j) (LI.const 0) T T)).cmul 2)) (by
    --> ⊢ ∀ᵐ (x : Conf (M + 2)), qd (ee e3) (fun x => VV β x - E) F F x - (cb (x i - x j) - U) * F x ^ 2 - (kin F i x + kin F j x) ≤ qd (ee e3) (fun x => VV β x - E) F F x - (cb (x i - x j) - U) * F x ^ 2 - 2 * qd (vv i j) (fun x => 0) F F x
    filter_upwards [LL.aed (i := i) (j := j) T] with x h
    --> x : Conf (M + 2)
    --> h : ∀ (k : Fin 3), D F (vv i j k) x = (D F (ee e3 (i, k)) x - D F (ee e3 (j, k)) x) / 2
    apply sub_le_sub_left
    --> ⊢ 2 * qd (vv i j) (fun x => 0) F F x ≤ kin F i x + kin F j x
    have := fun k => sq_nonneg (D F (ee e3 (i, k)) x + D F (ee e3 (j, k)) x)
    --> this : ∀ (k : Fin 3), 0 ≤ (D F (ee e3 (i, k)) x + D F (ee e3 (j, k)) x) ^ 2
    simp only [qd, kin, h, Fin.sum_univ_three]; linarith [this 0, this 1, this 2])
  --> q : ∫ (x : Conf (M + 2)), qd (ee e3) (fun x => VV β x - E) F F x - (cb (x i - x j) - U) * F x ^ 2 - (kin F i x + kin F j x) ≤ ((∫ (x : Conf (M + 2)), qd (ee e3) (fun x => VV β x - E) F F x) - ∫ (x : Conf (M + 2)), (cb (x i - x j) - U) * F x ^ 2) - 2 * ∫ (x : Conf (M + 2)), qd (vv i j) (fun x => 0) F F x
  obtain ⟨j, rfl⟩ := Fin.exists_succAbove_eq n.symm
  --> j : Fin (M + 1);  n : i ≠ i.succAbove j;  l : LL fun x => b ‖x i - x (i.succAbove j)‖
  --> I : HI volume (fun x => … - (cb (x i - x (i.succAbove j)) - U) * F x ^ 2) (… - ∫ (x : Conf (M + 2)), (cb (x i - x (i.succAbove j)) - U) * F x ^ 2)
  --> q : ∫ (x : Conf (M + 2)), … - (cb (x i - x (i.succAbove j)) - U) * F x ^ 2 - (kin F i x + kin F (i.succAbove j) x) ≤ (… - ∫ (x : Conf (M + 2)), (cb (x i - x (i.succAbove j)) - U) * F x ^ 2) - 2 * ∫ (x : Conf (M + 2)), qd (vv i (i.succAbove j)) (fun x => 0) F F x
  --> ⊢ (2 * Q (vv i (i.succAbove j)) (fun x => 0) F F + Ex F fun x => cb (x i - x (i.succAbove j)) - U) ≤ Q (ee e3) (fun x => VV β x - E) F F
  have := le_trans (slice_nn i fun y => slice_nn j fun z => ?_) q
  --> this : 0 ≤ ((∫ (x : Conf (M + 2)), qd (ee e3) (fun x => VV β x - E) F F x) - ∫ (x : Conf (M + 2)), (cb (x i - x (i.succAbove j)) - U) * F x ^ 2) - 2 * ∫ (x : Conf (M + 2)), qd (vv i (i.succAbove j)) (fun x => 0) F F x
  · simp only [Q, Ex]; /-> ⊢ (2 * ∫ (x : Conf (M + 2)), qd (vv i (i.succAbove j)) (fun x => 0) F F x) + ∫ (x : Conf (M + 2)), (cb (x i - x (i.succAbove j)) - U) * F x ^ 2 ≤ ∫ (x : Conf (M + 2)), qd (ee e3) (fun x => VV β x - E) F F x -/ linarith
  --> y z : Space
  --> ⊢ 0 ≤ ∫ (X : Conf M), qd (ee e3) (fun x => VV β x - E) F F (ins i y (ins j z X)) - (cb (ins i y (ins j z X) i - ins i y (ins j z X) (i.succAbove j)) - U) * F (ins i y (ins j z X)) ^ 2 - (kin F i (ins i y (ins j z X)) + kin F (i.succAbove j) (ins i y (ins j z X)))
  have T' := (T.ins i y).ins j z
  --> T' : Test fun X => F (ins i y (ins j z X))
  have p := c.two h hβ βl P y z _ _ T' fun p q n e X => by
    --> p q : Fin M;  n : p ≠ q;  e : ?m.445 p = ?m.445 q;  X : Fin M → Space
    --> ⊢ F (ins i y (ins j z (X ∘ ⇑(Equiv.swap p q)))) = -F (ins i y (ins j z X))
    have := (an.ins i y).ins j z p q n e X
    --> e : σ (i.succAbove (j.succAbove p)) = σ (i.succAbove (j.succAbove q))
    --> this : (fun X => f (ins i y (ins j z X))) (X ∘ ⇑(Equiv.swap p q)) = -(fun X => f (ins i y (ins j z X))) X
    simp only [F, ins_same, ins_succ] at this ⊢; rw [this]; /-> this : f (ins i y (ins j z (X ∘ ⇑(Equiv.swap p q)))) = -f (ins i y (ins j z X))  ⊢ b ‖y - z‖ * -f (ins i y (ins j z X)) = -(b ‖y - z‖ * f (ins i y (ins j z X))) -/ ring
  --> p : 0 ≤ Q (ee e3) (fun X => VV (fun t => β t - c.μ y t - c.μ z t) X - (E + pot β y + pot β z - U)) (fun X => F (ins i y (ins j z X))) fun X => F (ins i y (ins j z X))
  refine nn_of_le p (qd_int (((hβ.sub (c.den y)).sub (c.den z)).vv.sub _).li T' T') ?_
  filter_upwards [ae_off y, ae_off z] with X hy hz
  --> X : Conf M;  hy : ∀ (j : Fin M), 0 < ‖X j - y‖;  hz : ∀ (j : Fin M), 0 < ‖X j - z‖
  --> ⊢ qd (ee e3) (fun X => VV (fun t => β t - c.μ y t - c.μ z t) X - (E + pot β y + pot β z - U)) (fun X => F (ins i y (ins j z X))) (fun X => F (ins i y (ins j z X))) X ≤ …
  have k := Finset.sum_nonneg fun k (_ : k ∈ Finset.univ) => add_nonneg (c.K0 _ (hy k)) (c.K0 _ (hz k))
  --> k : 0 ≤ ∑ i, (Kf c.a c.p ‖X i - y‖ + Kf c.a c.p ‖X i - z‖)
  simp only [c.Kf_eq, Finset.sum_add_distrib, Finset.sum_sub_distrib] at k
  --> k : 0 ≤ ∑ x, cb (y - X x) - ∑ x, pot (c.μ y) (X x) + (∑ x, cb (z - X x) - ∑ x, pot (c.μ z) (X x))
  rw [qd_kin, qd_kin, VV_sub (hβ.sub (c.den y)) (c.den z), VV_sub hβ (c.den y)]
  --> ⊢ ∑ i_1, kin (fun X => F (ins i y (ins j z X))) i_1 X + (VV β X + ∑ j, pot (c.μ y) (X j) + ∑ j, pot (c.μ z) (X j) - (E + pot β y + pot β z - U)) * F (ins i y (ins j z X)) ^ 2 ≤ ∑ i_1, kin F i_1 (ins i y (ins j z X)) + (VV β (ins i y (ins j z X)) - E) * F (ins i y (ins j z X)) ^ 2 - … - …
  simp only [VV_ins, Fin.sum_univ_succAbove _ i, Fin.sum_univ_succAbove _ j, kin_ins, ins_same, ins_succ]
  --> ⊢ … ≤ kin F i (ins i y (ins j z X)) + (kin (fun X => F (ins i y X)) j (ins j z X) + ∑ i_1, kin (fun X => F (ins i y (ins j z X))) i_1 X) + (VV β X + ∑ j, cb (z - X j) - pot β z + (cb (y - z) + ∑ x, cb (y - X x)) - pot β y - E) * F (ins i y (ins j z X)) ^ 2 - (cb (y - z) - U) * F (ins i y (ins j z X)) ^ 2 - (kin F i (ins i y (ins j z X)) + kin (fun X => F (ins i y X)) j (ins j z X))
  linear_combination F (ins i y (ins j z X)) ^ 2 * k
def PP (f : Conf N → ℝ) (ε : ℝ) (i j : Fin N) : ℝ := (if i = j then 0 else 1) * Ex f fun x => ind ε ‖x i - x j‖
lemma Cert.count (c : Cert) (hβ : Den β) (βl : ∀ t, 4 * π * β t ≤ ka) (P : Pos fun x : Conf N => VV β x - E)
    (hf : Test f) (an : Anti σ f) (i) : ∑ j, PP f (1 / 2) i j ≤ Q (ee e3) (fun x => VV β x - E) f f + c.C1 * Nm f := by
  obtain ⟨M, rfl⟩ : ∃ M, N = M + 1 := ⟨N - 1, by have := i.2; /-> this : ↑i < N  ⊢ N = N - 1 + 1 -/ omega⟩
  have I := ((HI.of (qd_int (e := ee e3) (hβ.vv.sub E).li hf hf)).add (HI.of (hf.intV (LI.const c.C1)))).sub
    (HI.sum Finset.univ fun j => (HI.of (hf.intV (li_ind (1 / 2) i j))).cmul (if i = j then 0 else 1))
  --> I : HI volume (fun x => qd (ee e3) (fun x => VV β x - E) f f x + c.C1 * f x ^ 2 - ∑ i_1, (if i = i_1 then 0 else 1) * (ind (1 / 2) ‖x i - x i_1‖ * f x ^ 2)) (((∫ (x : Conf (M + 1)), qd (ee e3) (fun x => VV β x - E) f f x) + ∫ (x : Conf (M + 1)), c.C1 * f x ^ 2) - ∑ i_1, (if i = i_1 then 0 else 1) * ∫ (x : Conf (M + 1)), ind (1 / 2) ‖x i - x i_1‖ * f x ^ 2)
  rw [← Ex_const]
  --> ⊢ ∑ j, PP f (1 / 2) i j ≤ Q (ee e3) (fun x => VV β x - E) f f + Ex f fun x => c.C1
  refine sub_nonneg.1 (le_of_le_of_eq (slice_nn i fun y => ?_) I.2)
  --> y : Space
  --> ⊢ 0 ≤ ∫ (X : Conf M), qd (ee e3) (fun x => VV β x - E) f f (ins i y X) + c.C1 * f (ins i y X) ^ 2 - ∑ i_1, (if i = i_1 then 0 else 1) * (ind (1 / 2) ‖ins i y X i - ins i y X i_1‖ * f (ins i y X) ^ 2)
  have T := hf.ins i y
  --> T : Test fun X => f (ins i y X)
  refine nn_of_le (c.one hβ βl P y _ _ T (an.ins i y)) (qd_int ((hβ.sub (c.den y)).vv.sub _).li T T) ?_
  --> ⊢ ∀ᵐ (x : Conf M), qd (ee e3) (fun X => VV (fun t => β t - c.μ y t) X - (E + pot β y - c.C1)) (fun X => f (ins i y X)) (fun X => f (ins i y X)) x ≤ qd (ee e3) (fun x => VV β x - E) f f (ins i y x) + c.C1 * f (ins i y x) ^ 2 - ∑ i_1, (if i = i_1 then 0 else 1) * (ind (1 / 2) ‖ins i y x i - ins i y x i_1‖ * f (ins i y x) ^ 2)
  filter_upwards [ae_off y] with X hy
  --> X : Conf M;  hy : ∀ (j : Fin M), 0 < ‖X j - y‖
  --> ⊢ qd (ee e3) … (fun X => f (ins i y X)) (fun X => f (ins i y X)) X ≤ qd (ee e3) (fun x => VV β x - E) f f (ins i y X) + c.C1 * f (ins i y X) ^ 2 - ∑ i_1, (if i = i_1 then 0 else 1) * (ind (1 / 2) ‖ins i y X i - ins i y X i_1‖ * f (ins i y X) ^ 2)
  have k : ∑ j, ind (1 / 2) ‖y - X j‖ ≤ ∑ j, Kf c.a c.p ‖X j - y‖ := Finset.sum_le_sum fun j _ => by
    --> j : Fin M;  x✝ : j ∈ Finset.univ  ⊢ ind (1 / 2) ‖y - X j‖ ≤ Kf c.a c.p ‖X j - y‖
    rw [ind, norm_sub_rev]; split_ifs with h; exact c.K1 _ (hy j) h; /-> h : ¬‖X j - y‖ < 1 / 2  ⊢ 0 ≤ Kf c.a c.p ‖X j - y‖ -/ exact c.K0 _ (hy j)
  simp only [c.Kf_eq, Finset.sum_sub_distrib] at k
  --> k : ∑ j, ind (1 / 2) ‖y - X j‖ ≤ ∑ x, cb (y - X x) - ∑ x, pot (c.μ y) (X x)
  rw [qd_kin, qd_kin, VV_sub hβ (c.den y)]
  --> ⊢ ∑ i_1, kin (fun X => f (ins i y X)) i_1 X + (VV β X + ∑ j, pot (c.μ y) (X j) - (E + pot β y - c.C1)) * f (ins i y X) ^ 2 ≤ ∑ i_1, kin f i_1 (ins i y X) + (VV β (ins i y X) - E) * f (ins i y X) ^ 2 + c.C1 * f (ins i y X) ^ 2 - …
  simp only [VV_ins, Fin.sum_univ_succAbove _ i, kin_ins, ins_same, ins_succ, if_true, Fin.ne_succAbove, if_false, one_mul, ← Finset.sum_mul]
  --> ⊢ … ≤ kin f i (ins i y X) + ∑ i_1, kin (fun X => f (ins i y X)) i_1 X + (VV β X + ∑ j, cb (y - X j) - pot β y - E) * f (ins i y X) ^ 2 + c.C1 * f (ins i y X) ^ 2 - (0 * (ind (1 / 2) ‖y - y‖ * f (ins i y X) ^ 2) + (∑ i, ind (1 / 2) ‖y - X i‖) * f (ins i y X) ^ 2)
  have : 0 ≤ kin f i (ins i y X) := by unfold kin; /-> ⊢ 0 ≤ (∑ k, D f (ee e3 (i, k)) (ins i y X) ^ 2) / 2 -/ positivity
  linear_combination f (ins i y X) ^ 2 * k + this
lemma Cert.finite (c : Cert) (h : ∀ y t, 0 ≤ c.μ y t) (N) (hβ : Den β) (βl : ∀ t, 4 * π * β t ≤ ka) : ∃ E, ¬ Pos fun x : Conf N => VV β x - E := by
  induction N generalizing β with
  | zero =>
    refine ⟨1, fun P => ?_⟩
    --> P : Pos fun x => VV β x - 1  ⊢ False
    have := P (fun _ => true) (fun _ => 1) ⟨LL.const _, .of_compactSpace _⟩ fun i => i.elim0
    --> this : 0 ≤ Q (ee e3) (fun x => VV β x - 1) (fun x => 1) fun x => 1
    norm_num [Q, qd, VV, Measure.real, volume_pi] at this
  | succ N ih =>
    --> ih : ∀ {β : Space → ℝ}, Den β → (∀ (t : Space), 4 * π * β t ≤ ka) → ∃ E, ¬Pos fun x => VV β x - E
    obtain ⟨E, hE⟩ := ih (hβ.sub (c.den 0)) fun t => by nlinarith [βl t, h 0 t, pi_pos]
    --> E : ℝ;  hE : ¬Pos fun x => VV (fun x => β x - c.μ 0 x) x - E
    exact ⟨E + c.C1 - pot β 0, fun P => hE (by simpa using c.one hβ βl P 0)⟩
/-- Move the up electrons rigidly one way, and the down electrons the other way. -/
lemma shift (hβ : Den β) (βl : ∀ t, 4 * π * β t ≤ ka) (P : Pos fun x : Conf N => VV β x - E) (hf : Test f) (an : Anti σ f) {R : ℝ} (hR : 0 < R) :
    ∑ i, ∑ j, (if σ i = σ j then 0 else 1) * Ex f (fun x => KR R ‖x i - x j‖) ≤ 2 * Q (ee e3) (fun x => VV β x - E) f f + N * (ka * R ^ 2 / 12) * Nm f := by
  let s : Bool → ℝ := fun b => if b then R / 2 else -(R / 2)
  let a : Sph → Conf N := fun w i => s (σ i) • w.1
  have V := (hβ.vv (N := N)).sub E
  --> V : Pot fun x => VV β x - E
  have l0 := fun i j => LI.mul' (LB.const (if σ i = σ j then 0 else 1)) (li_KR hR i j)
  --> l0 : ∀ (i j : Fin N), LI fun x => (if σ i = σ j then 0 else 1) * KR R ‖x i - x j‖
  have l1 := fun i => LI.sum Finset.univ (l0 i)
  --> l1 : ∀ (i : Fin N), LI fun x => ∑ i_1, (if σ i = σ i_1 then 0 else 1) * KR R ‖x i - x i_1‖
  have l2 := LI.mul' (LB.const (1 / 2)) (LI.sum Finset.univ l1)
  --> l2 : LI fun x => 1 / 2 * ∑ i, ∑ i_1, (if σ i = σ i_1 then 0 else 1) * KR R ‖x i - x i_1‖
  have l3 := (LI.const (N * (ka * R ^ 2 / 24))).sub l2
  --> l3 : LI fun x => ↑N * (ka * R ^ 2 / 24) - 1 / 2 * ∑ i, ∑ i_1, (if σ i = σ i_1 then 0 else 1) * KR R ‖x i - x i_1‖
  have q := Q_avg hf (fun w x => VV β (x + a w) - E) ?_ (fun w => ?_) _ (fun _ _ => V.lo.choose_spec _) (V.li.add l3) (fun x => ?_) fun w => ?_
  --> q : 0 ≤ Q (ee e3) (fun x => VV β x - E + (↑N * (ka * R ^ 2 / 24) - 1 / 2 * ∑ i, ∑ i_1, (if σ i = σ i_1 then 0 else 1) * KR R ‖x i - x i_1‖)) f f
  · rw [Q_addV hf V.li l3, Ex_sub hf (LI.const _) l2, Ex_const, Ex_cmul, Ex_sum _ hf l1] at q
    --> q : 0 ≤ Q (ee e3) (fun x => VV β x - E) f f + (↑N * (ka * R ^ 2 / 24) * Nm f - 1 / 2 * ∑ i, Ex f fun x => …)
    simp only [Ex_sum _ hf (l0 _), Ex_cmul] at q; /-> q : 0 ≤ Q (ee e3) (fun x => VV β x - E) f f + (↑N * (ka * R ^ 2 / 24) * Nm f - 1 / 2 * ∑ x, ∑ x_1, (if σ x = σ x_1 then 0 else 1) * Ex f fun x_2 => KR R ‖x_2 x - x_2 x_1‖) -/ linarith
  --> ⊢ Measurable (Function.uncurry fun w x => VV β (x + a w) - E)
  · have := hβ.pm; simp only [VV, Pi.add_apply, a]; /-> this : Measurable (pot β)  ⊢ Measurable (Function.uncurry fun w x => (∑ x_1, ∑ x_2, cb (x x_1 + s (σ x_1) • ↑w - (x x_2 + s (σ x_2) • ↑w))) / 2 - ∑ x_1, pot β (x x_1 + s (σ x_1) • ↑w) - E) -/ fun_prop
  --> w : ↑Sph  ⊢ LI fun x => VV β (x + a w) - E
  · exact (locallyIntegrable_map_homeomorph (Homeomorph.addRight (a w)) (f := fun x => VV β x - E)).1 (by
      --> ⊢ LocallyIntegrable (fun x => VV β x - E) (Measure.map (⇑(Homeomorph.addRight (a w))) volume)
      rw [Homeomorph.coe_addRight, map_add_right_eq_self]; /-> ⊢ LocallyIntegrable (fun x => VV β x - E) volume -/ exact V.li)
  --> x : Conf N
  --> ⊢ ∃ v, HI sp (fun x_1 => VV β (x + a x_1) - E) v ∧ v ≤ VV β x - E + (↑N * (ka * R ^ 2 / 24) - 1 / 2 * ∑ i, ∑ i_1, (if σ i = σ i_1 then 0 else 1) * KR R ‖x i - x i_1‖)
  · have h1 : ∀ i j, HI sp (fun w => cb ((x + a w) i - (x + a w) j)) (cb (x i - x j) - (if σ i = σ j then 0 else 1) * KR R ‖x i - x j‖) := fun i j => by
      --> i j : Fin N
      --> ⊢ HI sp (fun w => cb ((x + a w) i - (x + a w) j)) (cb (x i - x j) - (if σ i = σ j then 0 else 1) * KR R ‖x i - x j‖)
      split_ifs with e
      --> e : σ i = σ j
      --> ⊢ HI sp (fun w => cb ((x + a w) i - (x + a w) j)) (cb (x i - x j) - 0 * KR R ‖x i - x j‖)
      · simpa [a, e] using HI.const _
      --> e : ¬σ i = σ j
      --> ⊢ HI sp (fun w => cb ((x + a w) i - (x + a w) j)) (cb (x i - x j) - 1 * KR R ‖x i - x j‖)
      · refine (newton' (x i - x j) (s := s (σ j) - s (σ i)) hR ?_).to (fun w => by congr 1; simp [a]; module) (by simp)
        --> ⊢ s (σ j) - s (σ i) = R ∨ s (σ j) - s (σ i) = -R
        revert e; cases σ i <;> cases σ j <;> simp [s]; right; /-> ⊢ -(R / 2) - R / 2 = -R -/ ring
    refine ⟨_, ((((HI.sum Finset.univ fun i => HI.sum Finset.univ (h1 i)).cmul (1 / 2)).sub (HI.sum Finset.univ fun i =>
      hβ.avg (x i) (s := s (σ i)) (half_pos hR) (ite_eq_or_eq _ _ _))).sub (HI.const E)).to (fun w => by simp only [VV, Pi.add_apply, a]; ring) rfl, ?_⟩
    --> ⊢ 1 / 2 * ∑ i, ∑ i_1, (cb (x i - x i_1) - …) - ∑ i, (pot β (x i) - ∫ (t : Space), β t * KR (R / 2) ‖t - x i‖) - E ≤ VV β x - E + (↑N * (ka * R ^ 2 / 24) - 1 / 2 * ∑ i, ∑ i_1, (if σ i = σ i_1 then 0 else 1) * KR R ‖x i - x i_1‖)
    have := Finset.sum_le_sum fun i (_ : i ∈ Finset.univ) => (hβ.KR_le (x i) (c := ka / (4 * π)) (half_pos hR) fun t _ => (le_div_iff₀' (by positivity)).2 (βl t)).trans_eq
      (show _ = ka * R ^ 2 / 24 by field_simp; /-> ⊢ ka * 24 = ka * 2 ^ 2 * 6 -/ ring)
    --> this : ∑ i, ∫ (t : Space), β t * KR (R / 2) ‖t - x i‖ ≤ ∑ i, ka * R ^ 2 / 24
    simp only [Finset.sum_sub_distrib, VV]; simp at this; /-> this : ∑ i, ∫ (t : Space), β t * KR (R / 2) ‖t - x i‖ ≤ ↑N * (ka * R ^ 2 / 24)  ⊢ 1 / 2 * (∑ x_1, ∑ x_2, cb (x x_1 - x x_2) - ∑ x_1, ∑ x_2, (if σ x_1 = σ x_2 then 0 else 1) * KR R ‖x x_1 - x x_2‖) - (∑ x_1, pot β (x x_1) - ∑ x_1, ∫ (t : Space), β t * KR (R / 2) ‖t - x x_1‖) - E ≤ (∑ i, ∑ j, cb (x i - x j)) / 2 - ∑ x_1, pot β (x x_1) - E + … -/ linarith
  --> w : ↑Sph  ⊢ 0 ≤ Q (ee e3) (fun x => VV β (x + a w) - E) f f
  · refine (P σ (fun x => f (x - a w)) ⟨hf.1.comp (by fun_prop), hf.2.comp_homeomorph (Homeomorph.subRight _)⟩ fun i j n e x => ?_).trans_eq ?_
    --> i j : Fin N;  n : i ≠ j;  e : σ i = σ j;  x : Fin N → Space
    --> ⊢ (fun x => f (x - a w)) (x ∘ ⇑(Equiv.swap i j)) = -(fun x => f (x - a w)) x
    · beta_reduce; rw [← an i j n e]; congr 1; funext k; /-> k : Fin N  ⊢ (x ∘ ⇑(Equiv.swap i j) - a w) k = ((x - a w) ∘ ⇑(Equiv.swap i j)) k -/ simp [a, swap_σ e]
    --> ⊢ (Q (ee e3) (fun x => VV β x - E) (fun x => f (x - a w)) fun x => f (x - a w)) = …
    · rw [Q, ← integral_add_right_eq_self _ (a w)]
      --> ⊢ ∫ (x : Conf N), qd (ee e3) (fun x => VV β x - E) (fun x => f (x - a w)) (fun x => f (x - a w)) (x + a w) ∂volume = …
      simp only [Q, qd, D, lineDeriv, add_right_comm _ (a w), add_sub_cancel_right]
def bg (n : ℕ) : Space → ℝ := ((fun z : Space => ((3.337 : ℝ)⁻¹ • z).ofLp) ⁻¹' Icc 0 fun _ => n).indicator fun _ => (3.337 ^ 3)⁻¹
lemma bg_den (n) : Den (bg n) := by
  have c : IsCompact ((fun z : Space => ((3.337 : ℝ)⁻¹ • z).ofLp) ⁻¹' Icc 0 fun _ => n) :=
    ((Homeomorph.smulOfNeZero (3.337 : ℝ)⁻¹ (by norm_num)).trans (EuclideanSpace.equiv (Fin 3) ℝ).toHomeomorph).isCompact_preimage.2 isCompact_Icc
  --> c : IsCompact ((fun z => (3.337⁻¹ • z).ofLp) ⁻¹' Icc 0 fun x => ↑n)
  exact ⟨measurable_const.indicator c.measurableSet, (continuousOn_const.integrableOn_compact c).integrable_indicator c.measurableSet, _, fun x => norm_indicator_le_norm_self _ x⟩
lemma bg_le (n t) : 4 * π * bg n t ≤ ka := by
  unfold bg ka indicator; split_ifs <;> norm_num; /-> h✝ : t ∈ (fun z => (3.337⁻¹ • z).ofLp) ⁻¹' Icc 0 fun x => ↑n  ⊢ 4 * π * (1000000000 / 37159393753) ≤ 33817481 / 100000000 -/ linarith [pi_lt_d20]
lemma bg_pot (n r) : background n r = pot (bg n) r := by
  have := Measure.integral_comp_smul_of_nonneg volume (fun t => 3.337 ^ 3 * (bg n t * cb (t - r))) 3.337 (hR := by norm_num)
  --> this : ∫ (x : Space), 3.337 ^ 3 * (bg n (3.337 • x) * cb (3.337 • x - r)) = (3.337 ^ Module.finrank ℝ Space)⁻¹ • ∫ (x : Space), 3.337 ^ 3 * (bg n x * cb (x - r))
  rw [integral_const_mul _ fun t => bg n t * _, finrank_euclideanSpace_fin, smul_eq_mul, inv_mul_cancel_left₀ (by norm_num)] at this
  --> this : ∫ (x : Space), 3.337 ^ 3 * (bg n (3.337 • x) * cb (3.337 • x - r)) = ∫ (a : Space), bg n a * cb (a - r)
  rw [pot, ← this, ← (EuclideanSpace.volume_preserving_symm_measurableEquiv_toLp (Fin 3)).symm.integral_comp', background, ← integral_indicator measurableSet_Icc]
  --> ⊢ ∫ (x : Fin 3 → ℝ), (Icc 0 fun x => ↑n).indicator (fun t => 1 / ‖r - ∑ k, t k • edge k‖) x = ∫ (x : Fin 3 → ℝ), 3.337 ^ 3 * (bg n (3.337 • (MeasurableEquiv.toLp 2 (Fin 3 → ℝ)).symm.symm x) * cb (3.337 • (MeasurableEquiv.toLp 2 (Fin 3 → ℝ)).symm.symm x - r)) ∂volume
  congr; ext t
  --> t : Fin 3 → ℝ
  --> ⊢ (Icc 0 fun x => ↑n).indicator … t = 3.337 ^ 3 * (bg n (3.337 • … t) * cb (3.337 • … t - r))
  have : ∑ k, t k • edge k = (3.337 : ℝ) • WithLp.toLp 2 t := by ext k; /-> k : Fin 3  ⊢ (∑ k, t k • edge k).ofLp k = (3.337 • WithLp.toLp 2 t).ofLp k -/ fin_cases k <;> simp [edge, Fin.sum_univ_three, mul_comm]
  simp only [bg, indicator, mem_preimage, inv_smul_smul₀ (show (3.337 : ℝ) ≠ 0 by norm_num), this, cb, norm_sub_rev r]
  --> ⊢ (if t ∈ Icc 0 fun x => ↑n then 1 / ‖3.337 • WithLp.toLp 2 t - r‖ else 0) = 3.337 ^ 3 * ((if … ∈ (fun z => (3.337⁻¹ • z).ofLp) ⁻¹' Icc 0 fun x => ↑n then (3.337 ^ 3)⁻¹ else 0) * (1 / ‖3.337 • (MeasurableEquiv.toLp 2 (Fin 3 → ℝ)).symm.symm t - r‖))
  split_ifs with a b b <;> simp_all [show (3.337 : ℝ) ≠ 0 by norm_num]
lemma sum_sym (F : Fin N → Fin N → ℝ) (h : ∀ i j, F i j = F j i) (z : ∀ i, F i i = 0) : ∑ i, ∑ j, F i j = 2 * ∑ i, ∑ j ∈ Finset.Iio i, F i j := by
  simp only [← Finset.filter_gt_eq_Iio, Finset.sum_filter, two_mul]
  nth_rw 2 [Finset.sum_comm]
  simp only [← Finset.sum_add_distrib]
  refine Finset.sum_congr rfl fun i _ => Finset.sum_congr rfl fun j _ => ?_
  rcases lt_trichotomy i j with l | rfl | l
  · simp [l, l.not_gt, h i j]
  · simp [z]
  · simp [l, l.not_gt]
lemma coul_eq (n N) (E : ℝ) : ∃ c, coulomb n = fun x : Conf N => VV (bg n) x - E - c :=
  ⟨-E - (∫ t in Set.Icc (0 : Fin 3 → ℝ) (fun _ => n), background n (∑ k, t k • edge k)) / 2, funext fun x => by
    --> ⊢ coulomb n x = VV (bg n) x - E - (-E - (∫ (t : Fin 3 → ℝ) in Icc 0 fun x => ↑n, background n (∑ k, t k • edge k)) / 2)
    rw [coulomb, VV, sum_sym _ (fun _ _ => cb_rev _ _) (by simp [cb])]; simp only [bg_pot, cb]; /-> ⊢ ∑ i, ∑ j < i, 1 / ‖x i - x j‖ - ∑ x_1, pot (bg n) (x x_1) + (∫ (t : Fin 3 → ℝ) in Icc 0 fun x => ↑n, pot (bg n) (∑ k, t k • edge k)) / 2 = (2 * ∑ i, ∑ j < i, 1 / ‖x i - x j‖) / 2 - ∑ x_1, pot (bg n) (x x_1) - E - (-E - (∫ (t : Fin 3 → ℝ) in Icc 0 fun x => ↑n, pot (bg n) (∑ k, t k • edge k)) / 2) -/ ring⟩
lemma contact_eq (r) : contact f r = (∑ i, ∑ j, PP f r i j) / 2 / (4 / 3 * π * r ^ 3) := by
  rw [sum_sym _ (fun i j => by simp only [PP, eq_comm (a := i), norm_sub_rev]) (by simp [PP]), mul_div_cancel_left₀ _ two_ne_zero, contact]
  --> ⊢ (∑ i, ∑ j < i, ∫ (x : Fin N → Space) in {x | ‖x i - x j‖ < r}, f x ^ 2) / (4 / 3 * π * r ^ 3) = (∑ i, ∑ j < i, PP f r i j) / (4 / 3 * π * r ^ 3)
  congr 1
  --> ⊢ ∑ i, ∑ j < i, ∫ (x : Fin N → Space) in {x | ‖x i - x j‖ < r}, f x ^ 2 = ∑ i, ∑ j < i, PP f r i j
  refine Finset.sum_congr rfl fun i _ => Finset.sum_congr rfl fun j h => ?_
  --> i : Fin N;  x✝ : i ∈ Finset.univ;  j : Fin N;  h : j ∈ Finset.Iio i
  --> ⊢ ∫ (x : Fin N → Space) in {x | ‖x i - x j‖ < r}, f x ^ 2 = PP f r i j
  rw [← integral_indicator (measurableSet_lt (by fun_prop) (by fun_prop))]
  --> ⊢ ∫ (x : Fin N → Space), {a | ‖a i - a j‖ < r}.indicator (fun x => f x ^ 2) x = PP f r i j
  simp [PP, (Finset.mem_Iio.1 h).ne', Ex, ind, indicator]
def BL (g : Conf N → ℝ) : Prop := ∃ K C, LipschitzWith K g ∧ ∀ x, ‖g x‖ ≤ C
lemma BL.sum (s : Finset (Fin N)) {f : Fin N → Conf N → ℝ} (h : ∀ i, BL (f i)) : BL (fun x => ∑ i ∈ s, f i x) := by
  induction s using Finset.induction with
  --> ⊢ BL fun x => ∑ i ∈ ∅, f i x
  | empty => exact ⟨0, 0, by simp⟩
  | insert a s ha ih =>
    --> a : Fin N;  ha : a ∉ s;  ih : BL fun x => ∑ i ∈ s, f i x  ⊢ BL fun x => ∑ i ∈ insert a s, f i x
    obtain ⟨_, _, p, q⟩ := ih
    --> w✝¹ : NNReal;  w✝ : ℝ;  p : LipschitzWith w✝¹ fun x => ∑ i ∈ s, f i x
    --> q : ∀ (x : Conf N), ‖(fun x => ∑ i ∈ s, f i x) x‖ ≤ w✝
    obtain ⟨_, _, r, t⟩ := h a
    --> p : LipschitzWith w✝³ fun x => ∑ i ∈ s, f i x
    --> q : ∀ (x : Conf N), ‖(fun x => ∑ i ∈ s, f i x) x‖ ≤ w✝²;  r : LipschitzWith w✝¹ (f a)
    --> t : ∀ (x : Conf N), ‖f a x‖ ≤ w✝
    simp only [Finset.sum_insert ha]; /-> ⊢ BL fun x => f a x + ∑ i ∈ s, f i x -/ exact ⟨_, _, r.add p, fun x => norm_add_le_of_le (t x) (q x)⟩
lemma Test.bl {B : Space → ℝ} (h : Test B) (i j) : BL fun x : Conf N => B (x i - x j) :=
  ⟨_, _, h.lip.choose_spec.comp ((LipschitzWith.eval i).sub (LipschitzWith.eval j)), fun _ => (h.1.cont.bounded_above_of_compact_support h.2).choose_spec _⟩
lemma Cert.total (c : Cert) (h : c.Scr U) (hU : U ≤ 4) {a ε R : ℝ} (a0 : 0 < a) (e0 : 0 < ε) (e1 : ε < 1 / 4) (hR : 0 < R) (k : Ctl U a ε (KR R))
    (hβ : Den β) (βl : ∀ t, 4 * π * β t ≤ ka) (P : Pos fun x : Conf N => VV β x - E) (σ) : ∃ t > 0, ∀ f : Conf N → ℝ, Test f → Anti σ f →
    a / ε ^ 3 * ∑ i, ∑ j, PP f ε i j ≤ t * Q (ee e3) (fun x => VV β x - E) f f + (1 + N * (ka * R ^ 2 / 12 + 4000 * a * c.C1 * ε)) * Nm f := by
  obtain ⟨B1, t1, h1⟩ := k
  --> B1 : Space → ℝ;  t1 : Test B1
  --> h1 : ∀ (N : ℕ) (V f : Conf N → ℝ) (i j : Fin N), PI U V f i j → (Ex f fun x => a / ε ^ 3 * ind ε ‖x i - x j‖ - KR R ‖x i - x j‖) ≤ Q (ee e3) V (fun x => B1 (x i - x j) * f x) f
  obtain ⟨B2, t2, h2⟩ := same_ctl hU e0 e1
  --> B2 : Space → ℝ;  t2 : Test B2
  --> h2 : ∀ (N : ℕ) (V f : Conf N → ℝ) (i j : Fin N), PI U V f i j → (∀ (x : Fin N → Space), f (x ∘ ⇑(Equiv.swap i j)) = -f x) → (Ex f fun x => (1 / ε) ^ 4 / 4 * ind ε ‖x i - x j‖ - 1000 * ind (1 / 2) ‖x i - x j‖) ≤ Q (ee e3) V (fun x => B2 (x i - x j) * f x) f
  let B := fun i j : Fin N => if i = j then fun _ => 0 else if σ i = σ j then fun z => 4 * a * ε * B2 z else B1
  have T : ∀ i j, Test (B i j) := fun i j => by simp only [B]; split_ifs; /-> i j : Fin N;  h✝ : i = j  ⊢ Test fun x => 0 -/ exacts [Test.zero, t2.cmul _, t1]
  obtain ⟨K, C, lK, lC⟩ := BL.sum Finset.univ fun i => BL.sum Finset.univ fun j => (T i j).bl i j
  --> K : NNReal;  C : ℝ;  lK : LipschitzWith K fun x => ∑ i, ∑ i_1, B i i_1 (x i - x i_1)
  --> lC : ∀ (x : Conf N), ‖(fun x => ∑ i, ∑ i_1, B i i_1 (x i - x i_1)) x‖ ≤ C
  have V := (hβ.vv (N := N)).sub E
  --> V : Pot fun x => VV β x - E
  obtain ⟨t, t0, ht⟩ := Q_small (ee (N := N) e3) V.lo.choose (max C K) one_pos
  --> t : ℝ;  t0 : t > 0
  --> ht : ∀ (V_1 f g : Conf N → ℝ), LI V_1 → (∀ (x : Conf N), ⋯.choose ≤ V_1 x) → Test f → LL g → (∀ (x : Conf N), |g x| ≤ max C ↑K) → (∀ (k : Fin N × Fin 3) (x : Conf N), |D g (ee e3 k) x| ≤ max C ↑K) → (∀ (s : ℝ), 0 ≤ Q (ee e3) V_1 (fun x => f x + s * (g x * f x)) fun x => f x + s * (g x * f x)) → Q (ee e3) V_1 (fun x => g x * f x) f ≤ t * Q (ee e3) V_1 f f + 1 * Nm f
  refine ⟨t + 2 + 4000 * a * ε * N, by positivity, fun f hf an => ?_⟩
  --> f : Conf N → ℝ;  hf : Test f;  an : Anti σ f
  --> ⊢ a / ε ^ 3 * ∑ i, ∑ j, PP f ε i j ≤ (t + 2 + 4000 * a * ε * ↑N) * Q (ee e3) (fun x => VV β x - E) f f + …
  have q := ht _ f _ V.li V.lo.choose_spec hf lK.locallyLipschitz (fun x => le_max_of_le_left (lC x))
    (fun k x => le_max_of_le_right ((norm_lineDeriv_le_of_lipschitz ℝ lK).trans (by simp [ee, e3, Pi.norm_single])))
    (P.mul hf an lK.locallyLipschitz fun p hp x => Fintype.sum_equiv p _ _ fun i => Fintype.sum_equiv p _ _ fun j => by simp [B, hp])
  --> q : Q (ee e3) (fun x => VV β x - E) (fun x => (∑ i, ∑ i_1, B i i_1 (x i - x i_1)) * f x) f ≤ t * Q (ee e3) (fun x => VV β x - E) f f + 1 * Nm f
  have T' : ∀ i j, Test fun x : Conf N => B i j (x i - x j) * f x := fun i j => hf.mul ((T i j).1.comp (by fun_prop))
  simp only [Finset.sum_mul] at q
  --> q : Q (ee e3) (fun x => VV β x - E) (fun x => ∑ x_1, ∑ i, B x_1 i (x x_1 - x i) * f x) f ≤ …
  rw [Q_sum _ V.li (fun i => Test.sum _ (T' i)) hf] at q
  --> q : ∑ i, Q (ee e3) (fun x => VV β x - E) (fun x => ∑ i_1, B i i_1 (x i - x i_1) * f x) f ≤ …
  simp only [Q_sum _ V.li (T' _) hf] at q
  --> q : ∑ x, ∑ i, Q (ee e3) (fun x => VV β x - E) (fun x_1 => B x i (x_1 x - x_1 i) * f x_1) f ≤ …
  have p : ∀ i j, a / ε ^ 3 * PP f ε i j ≤ Q (ee e3) (fun x => VV β x - E) (fun x => B i j (x i - x j) * f x) f +
      (if σ i = σ j then 0 else 1) * Ex f (fun x => KR R ‖x i - x j‖) + 4000 * a * ε * PP f (1 / 2) i j := fun i j => by
    --> i j : Fin N
    --> ⊢ a / ε ^ 3 * PP f ε i j ≤ (Q (ee e3) (fun x => VV β x - E) (fun x => B i j (x i - x j) * f x) f + (if σ i = σ j then 0 else 1) * Ex f fun x => KR R ‖x i - x j‖) + 4000 * a * ε * PP f (1 / 2) i j
    by_cases n : i = j
    --> n : i = j
    · simp [PP, B, n, Q, qd, D, lineDeriv]
    --> n : ¬i = j
    have p := c.pair h hβ βl P hf an n
    --> p : PI U (fun x => VV β x - E) f i j
    have l := fun c r => LI.mul' (LB.const c) (li_ind r i j)
    --> l : ∀ (c r : ℝ), LI fun x => c * ind r ‖x i - x j‖
    simp only [PP, B, if_neg n]; split_ifs with e
    --> e : σ i = σ j
    --> ⊢ a / ε ^ 3 * (1 * Ex f fun x => ind ε ‖x i - x j‖) ≤ (Q (ee e3) (fun x => VV β x - E) (fun x => (fun z => 4 * a * ε * B2 z) (x i - x j) * f x) f + 0 * Ex f fun x => KR R ‖x i - x j‖) + 4000 * a * ε * (1 * Ex f fun x => ind (1 / 2) ‖x i - x j‖)
    · have := h2 _ _ _ _ _ p (an i j n e)
      --> this : (Ex f fun x => (1 / ε) ^ 4 / 4 * ind ε ‖x i - x j‖ - 1000 * ind (1 / 2) ‖x i - x j‖) ≤ Q (ee e3) (fun x => VV β x - E) (fun x => B2 (x i - x j) * f x) f
      rw [Ex_sub hf (l _ _) (l _ _), Ex_cmul, Ex_cmul] at this
      --> this : (((1 / ε) ^ 4 / 4 * Ex f fun x => ind ε ‖x i - x j‖) - 1000 * Ex f fun x => ind (1 / 2) ‖x i - x j‖) ≤ …
      simp only [mul_assoc (4 * a * ε), Q_cmul]
      --> ⊢ … ≤ (4 * a * ε * Q (ee e3) (fun x => VV β x - E) (fun x => B2 (x i - x j) * f x) f + 0 * Ex f fun x => KR R ‖x i - x j‖) + …
      rw [show a / ε ^ 3 = a * ε * (1 / ε) ^ 4 by field_simp]
      --> ⊢ a * ε * (1 / ε) ^ 4 * … ≤ …
      linear_combination 4 * a * ε * this
    --> e : ¬σ i = σ j
    --> ⊢ a / ε ^ 3 * (1 * Ex f fun x => ind ε ‖x i - x j‖) ≤ (Q (ee e3) (fun x => VV β x - E) (fun x => B1 (x i - x j) * f x) f + 1 * Ex f fun x => KR R ‖x i - x j‖) + 4000 * a * ε * (1 * Ex f fun x => ind (1 / 2) ‖x i - x j‖)
    · have := h1 _ _ _ _ _ p
      --> this : (Ex f fun x => a / ε ^ 3 * ind ε ‖x i - x j‖ - KR R ‖x i - x j‖) ≤ Q (ee e3) (fun x => VV β x - E) (fun x => B1 (x i - x j) * f x) f
      rw [Ex_sub hf (l _ _) (li_KR hR _ _), Ex_cmul] at this
      --> this : ((a / ε ^ 3 * Ex f fun x => ind ε ‖x i - x j‖) - Ex f fun x => KR R ‖x i - x j‖) ≤ …
      have : 0 ≤ a * ε * Ex f fun x => ind (1 / 2) ‖x i - x j‖ := by unfold Ex ind; /-> ⊢ 0 ≤ a * ε * ∫ (x : Conf N), (fun x => if ‖x i - x j‖ < 1 / 2 then 1 else 0) x * f x ^ 2 -/ positivity
      linarith
  have p := Finset.sum_le_sum fun i (_ : i ∈ Finset.univ) => Finset.sum_le_sum fun j (_ : j ∈ Finset.univ) => p i j
  --> p : ∑ i, ∑ i_1, a / ε ^ 3 * PP f ε i i_1 ≤ ∑ i, ∑ i_1, ((Q (ee e3) (fun x => VV β x - E) (fun x => B i i_1 (x i - x i_1) * f x) f + (if σ i = σ i_1 then 0 else 1) * Ex f fun x => KR R ‖x i - x i_1‖) + 4000 * a * ε * PP f (1 / 2) i i_1)
  simp only [Finset.sum_add_distrib, ← Finset.mul_sum] at p
  --> p : a / ε ^ 3 * ∑ i, ∑ i_1, PP f ε i i_1 ≤ (∑ x, ∑ x_1, Q (ee e3) (fun x => VV β x - E) (fun x_2 => B x x_1 (x_2 x - x_2 x_1) * f x_2) f + ∑ x, ∑ x_1, (if σ x = σ x_1 then 0 else 1) * Ex f fun x_2 => KR R ‖x_2 x - x_2 x_1‖) + 4000 * a * ε * ∑ i, ∑ i_1, PP f (1 / 2) i i_1
  have r := Finset.sum_le_sum fun i (_ : i ∈ Finset.univ) => c.count hβ βl P hf an i
  --> r : ∑ i, ∑ j, PP f (1 / 2) i j ≤ ∑ i, (Q (ee e3) (fun x => VV β x - E) f f + c.C1 * Nm f)
  rw [Fin.sum_const, nsmul_eq_mul] at r
  --> r : ∑ i, ∑ j, PP f (1 / 2) i j ≤ ↑N * (Q (ee e3) (fun x => VV β x - E) f f + c.C1 * Nm f)
  linear_combination p + q + 4000 * a * ε * r + shift hβ βl P hf an hR
theorem upper (c : Cert) (h : c.Scr U) (hU : U ≤ 4) {R a b β β' ζ ζ' X} (d : Dual U R a β β' ζ ζ' X)
    (hb : ka * R ^ 2 / 12 < a * b * (4 / 3 * π) / 3.337 ^ 3) : ¬ Claim b := by
  intro H
  --> H : Claim b  ⊢ False
  have ev : ∀ᶠ ε in 𝓝[>] 0, ka * R ^ 2 / 12 + 4000 * a * c.C1 * ε < a * b * (4 / 3 * π) / 3.337 ^ 3 :=
    (ContinuousAt.eventually_lt (by fun_prop) continuousAt_const (by simpa)).filter_mono nhdsWithin_le_nhds
  obtain ⟨r, ⟨ε, e0, H⟩, k, l, r0, r1⟩ := (Eventually.and H (d.ctl.and (ev.and (Ioo_mem_nhdsGT (show (0:ℝ) < 1 / 4 by simp))))).exists
  --> r ε : ℝ;  e0 : 0 < ε
  --> H : ∀ᶠ (n : ℕ) in atTop, ∀ (ψ : (Fin (n ^ 3) → Space) → ℝ), IsState (n ^ 3) (n ^ 3 / 2) ψ → (∀ (φ : (Fin (n ^ 3) → Space) → ℝ), IsState (n ^ 3) (n ^ 3 / 2) φ → energy (coulomb n) ψ ≤ energy (coulomb n) φ + ε * ↑n ^ 3) → ↑n ^ 3 * b ≤ 2 * 3.337 ^ 3 * contact ψ r
  --> k : Ctl U a r (KR R);  l : ka * R ^ 2 / 12 + 4000 * a * c.C1 * r < a * b * (4 / 3 * π) / 3.337 ^ 3
  --> r0 : 0 < r;  r1 : r < 1 / 4
  have tn : Tendsto (fun n : ℕ => (n : ℝ) ^ 3) atTop atTop := (tendsto_pow_atTop (by simp)).comp tendsto_natCast_atTop_atTop
  obtain ⟨n, H, n0, n1⟩ := (H.and ((eventually_gt_atTop 0).and ((tn.atTop_mul_const (sub_pos.2 l)).eventually_gt_atTop 2))).exists
  --> n : ℕ
  --> H : ∀ (ψ : (Fin (n ^ 3) → Space) → ℝ), IsState (n ^ 3) (n ^ 3 / 2) ψ → (∀ (φ : (Fin (n ^ 3) → Space) → ℝ), IsState (n ^ 3) (n ^ 3 / 2) φ → energy (coulomb n) ψ ≤ energy (coulomb n) φ + ε * ↑n ^ 3) → ↑n ^ 3 * b ≤ 2 * 3.337 ^ 3 * contact ψ r
  --> n0 : 0 < n
  --> n1 : 2 < ↑n ^ 3 * (a * b * (4 / 3 * π) / 3.337 ^ 3 - (ka * R ^ 2 / 12 + 4000 * a * c.C1 * r))
  have V := (bg_den n).vv (N := n ^ 3)
  --> V : Pot (VV (bg n))
  obtain ⟨E1, h1⟩ := c.finite h.1 (n ^ 3) (bg_den n) (bg_le n)
  --> E1 : ℝ;  h1 : ¬Pos fun x => VV (bg n) x - E1
  obtain ⟨E, -, P, np⟩ := exists_inf (Y := Unit) _ (fun _ => V.li) _ E1 (fun _ => V.lo.choose_spec) fun h => h1 (h ())
  --> E : ℝ;  P : ∀ (y : Unit), Pos fun x => VV (bg n) x - E
  --> np : ∀ δ > 0, ¬∀ (y : Unit), Pos fun x => VV (bg n) x - E - δ
  obtain ⟨t, t0, ht⟩ := c.total h hU d.c0 r0 r1 d.R0 k (bg_den n) (bg_le n) (P ()) fun i => i.val < n ^ 3 / 2
  --> t : ℝ;  t0 : t > 0
  --> ht : ∀ (f : Conf (n ^ 3) → ℝ), Test f → Anti (fun i => decide (↑i < n ^ 3 / 2)) f → a / r ^ 3 * ∑ i, ∑ j, PP f r i j ≤ t * Q (ee e3) (fun x => VV (bg n) x - E) f f + (1 + ↑(n ^ 3) * (ka * R ^ 2 / 12 + 4000 * a * c.C1 * r)) * Nm f
  obtain ⟨f, hf, q⟩ := near_state (V.sub E) (P ()) (fun δ a b => np δ a fun _ => b) (δ := min (ε * n ^ 3) (1 / t)) (by positivity)
  --> f : (Fin (n ^ 3) → Space) → ℝ;  hf : IsState (n ^ 3) (n ^ 3 / 2) f
  --> q : Q (ee e3) (fun x => VV (bg n) x - E) f f < min (ε * ↑n ^ 3) (1 / t)
  rw [lt_min_iff, lt_div_iff₀' t0] at q
  --> q : Q (ee e3) (fun x => VV (bg n) x - E) f f < ε * ↑n ^ 3 ∧ t * Q (ee e3) (fun x => VV (bg n) x - E) f f < 1
  have H := H f hf fun g hg => by
    --> g : (Fin (n ^ 3) → Space) → ℝ;  hg : IsState (n ^ 3) (n ^ 3 / 2) g
    --> ⊢ energy (coulomb n) f ≤ energy (coulomb n) g + ε * ↑n ^ 3
    obtain ⟨C, hC⟩ := coul_eq n (n ^ 3) E
    --> C : ℝ;  hC : coulomb n = fun x => VV (bg n) x - E - C
    rw [hC, energy_eq ((V.sub E).sub C).li (st_test hf) hf.1, energy_eq ((V.sub E).sub C).li (st_test hg) hg.1,
      Q_shift (V.sub E).li (st_test hf), Q_shift (V.sub E).li (st_test hg), Nm, Nm, hf.2.2.2, hg.2.2.2]
    --> ⊢ Q (ee e3) (fun x => VV (bg n) x - E) f f - C * 1 ≤ Q (ee e3) (fun x => VV (bg n) x - E) g g - C * 1 + ε * ↑n ^ 3
    linarith [q.1, P () _ _ (st_test hg) (st_anti hg)]
  --> H : ↑n ^ 3 * b ≤ 2 * 3.337 ^ 3 * contact f r
  have u := ht f (st_test hf) (st_anti hf)
  --> u : a / r ^ 3 * ∑ i, ∑ j, PP f r i j ≤ t * Q (ee e3) (fun x => VV (bg n) x - E) f f + (1 + ↑(n ^ 3) * (ka * R ^ 2 / 12 + 4000 * a * c.C1 * r)) * Nm f
  rw [Nm, hf.2.2.2, show a / r ^ 3 * ∑ i, ∑ j, PP f r i j = a * (8 / 3 * π) * contact f r by rw [contact_eq]; field_simp; ring, Nat.cast_pow] at u
  --> u : a * (8 / 3 * π) * contact f r ≤ … + (1 + ↑n ^ 3 * …) * 1
  have := mul_le_mul_of_nonneg_left H (mul_pos d.c0 pi_pos).le
  --> this : a * π * (↑n ^ 3 * b) ≤ a * π * (2 * 3.337 ^ 3 * contact f r)
  norm_num at this n1
  --> this : a * π * (↑n ^ 3 * b) ≤ a * π * (37159393753 / 500000000 * contact f r)
  --> n1 : 2 < ↑n ^ 3 * (a * b * (4 / 3 * π) / (37159393753 / 1000000000) - (ka * R ^ 2 / 12 + 4000 * a * c.C1 * r))
  linarith [q.2]
theorem lower : Claim 0 := eventually_mem_nhdsWithin.mono fun r (h : 0 < r) => ⟨1, one_pos, .of_forall fun n f _ _ => by
  --> ⊢ ↑n ^ 3 * 0 ≤ 2 * 3.337 ^ 3 * contact f r
  rw [mul_zero, contact]; /-> ⊢ 0 ≤ 2 * 3.337 ^ 3 * ((∑ i, ∑ j < i, ∫ (x : Fin (n ^ 3) → Space) in {x | ‖x i - x j‖ < r}, f x ^ 2) / (4 / 3 * π * r ^ 3)) -/ positivity⟩
end Main

/-! Exact polynomial arithmetic, and a test for positivity. -/
section Poly
class Ops (α : Type) where
  ad : α → α → α
  ml : α → α → α
  sm : ℚ → α → α
  z : α
structure Hom {α : Type} [Ops α] (f : α → ℝ) : Prop where
  ad : ∀ a b, f (Ops.ad a b) = f a + f b
  ml : ∀ a b, f (Ops.ml a b) = f a * f b
  sm : ∀ q a, f (Ops.sm q a) = q * f a
  z : f Ops.z = 0
instance opsQ : Ops ℚ := ⟨Rat.add, Rat.mul, Rat.mul, 0⟩
variable {α γ : Type}
def ev (f : α → ℝ) (p : List α) (x : ℝ) : ℝ := p.rec 0 fun c _ r => f c + x * r
@[simp] lemma ev_nil (f : α → ℝ) (x) : ev f [] x = 0 := rfl
@[simp] lemma ev_cons (f : α → ℝ) (c p x) : ev f (c :: p) x = f c + x * ev f p x := rfl
def pad (o : α → α → α) (p : List α) : List α → List α := p.rec (fun q => q) fun a p r q => q.rec (a :: p) fun b q _ => o a b :: r q
variable {f : α → ℝ}
lemma ev_pad {o} (h : ∀ a b, f (o a b) = f a + f b) (p q x) : ev f (pad o p q) x = ev f p x + ev f q x := by
  induction p generalizing q with
  --> ⊢ ev f (pad o [] q) x = ev f [] x + ev f q x
  | nil => simp [pad]
  | cons a p ih =>
    --> a : α;  ih : ∀ (q : List α), ev f (pad o p q) x = ev f p x + ev f q x
    --> ⊢ ev f (pad o (a :: p) q) x = ev f (a :: p) x + ev f q x
    rcases q with _ | ⟨b, q⟩
    --> ⊢ ev f (pad o (a :: p) []) x = ev f (a :: p) x + ev f [] x
    · simp [pad]
    --> b : α  ⊢ ev f (pad o (a :: p) (b :: q)) x = ev f (a :: p) x + ev f (b :: q) x
    · change ev f (o a b :: pad o p q) x = _; simp [h, ih]; /-> ⊢ f a + f b + x * (ev f p x + ev f q x) = f a + x * ev f p x + (f b + x * ev f q x) -/ ring
@[fun_prop] lemma ev_cd (p) : ContDiff ℝ 1 (ev f p) := by
  induction p with
  --> ⊢ ContDiff ℝ 1 (ev f [])
  | nil => exact contDiff_const (c := (0:ℝ))
  --> a : α;  ih : ContDiff ℝ 1 (ev f p)  ⊢ ContDiff ℝ 1 (ev f (a :: p))
  | cons a p ih => exact contDiff_const.add (contDiff_id.mul ih)
@[fun_prop] lemma ev_c (p) : Continuous (ev f p) := (ev_cd p).continuous
def sh (o : α → α → α) (p : List α) : List α := p.rec [] fun c _ r => pad o r (c :: r)
lemma ev_sh {o} (h : ∀ a b, f (o a b) = f a + f b) (p x) : ev f (sh o p) x = ev f p (x + 1) := by
  induction p with
  --> ⊢ ev f (sh o []) x = ev f [] (x + 1)
  | nil => rfl
  --> a : α;  ih : ev f (sh o p) x = ev f p (x + 1)  ⊢ ev f (sh o (a :: p)) x = ev f (a :: p) (x + 1)
  | cons a p ih => change ev f (pad o (sh o p) (a :: sh o p)) x = _; simp [ev_pad h, ih]; /-> ⊢ ev f p (x + 1) + (f a + x * ev f p (x + 1)) = f a + (x + 1) * ev f p (x + 1) -/ ring
lemma ev_rev (p) {x : ℝ} (h : 0 < x) (k : 0 ≤ ev f (List.reverse p) x⁻¹) : 0 ≤ ev f p x := by
  have a : ∀ p c x, ev f (p ++ [c]) x = ev f p x + x ^ p.length * f c := fun p c x => by induction p <;> simp [*]; /-> h : 0 < x✝;  k : 0 ≤ ev f p.reverse x✝⁻¹;  c head✝ : α;  tail_ih✝ : ev f (tail✝ ++ [c]) x = ev f tail✝ x + x ^ tail✝.length * f c  ⊢ f head✝ + x * (ev f tail✝ x + x ^ tail✝.length * f c) = f head✝ + x * ev f tail✝ x + x ^ (tail✝.length + 1) * f c -/ ring
  have : x * ev f p x = x ^ p.length * ev f p.reverse x⁻¹ := by
    clear k; induction p <;> simp [*]; field_simp; /-> head✝ : α;  tail_ih✝ : x * ev f tail✝ x = x ^ tail✝.length * ev f tail✝.reverse x⁻¹  ⊢ x * x ^ tail✝.length * (f head✝ + x ^ tail✝.length * ev f tail✝.reverse (1 / x)) = x ^ (tail✝.length + 1) * (x ^ tail✝.length * ev f tail✝.reverse (1 / x) + f head✝) -/ ring
  exact nonneg_of_mul_nonneg_right (by rw [this]; positivity) h
def pos (o : α → α → α) (t : α → Bool) (n : ℕ) : List α → Bool := n.rec (fun _ => false) fun _ r p => (p.take 1).all t && (p.all t || (r (sh o p) && r (sh o p.reverse)))
lemma ev_unit {o} (h : ∀ a b, f (o a b) = f a + f b) {p} (k : ∀ x, 0 ≤ x → 0 ≤ ev f (sh o (List.reverse p)) x) {x} (a : 0 < x) (b : x ≤ 1) : 0 ≤ ev f p x :=
  ev_rev p a (by simpa [ev_sh h] using k _ (sub_nonneg.2 ((one_le_inv₀ a).2 b)))
lemma pos_ok {o t} (h : ∀ a b, f (o a b) = f a + f b) (ht : ∀ a, t a = true → 0 ≤ f a) (n p) (k : pos o t n p = true) (x) (x0 : 0 ≤ x) : 0 ≤ ev f p x := by
  induction n generalizing p x with
  --> k : pos o t 0 p = true
  | zero => cases k
  | succ n ih =>
    --> ih : ∀ (p : List α), pos o t n p = true → ∀ (x : ℝ), 0 ≤ x → 0 ≤ ev f p x
    --> k : pos o t (n + 1) p = true
    rcases Bool.or_eq_true_iff.1 (Bool.and_eq_true_iff.1 k).2 with l | l
    --> l : p.all t = true
    · clear k ih
      induction p with
      --> l : [].all t = true  ⊢ 0 ≤ ev f [] x
      | nil => simp
      --> a : α;  ih : p.all t = true → 0 ≤ ev f p x;  l : (a :: p).all t = true  ⊢ 0 ≤ ev f (a :: p) x
      | cons a p ih => have l := Bool.and_eq_true_iff.1 l; /-> l : t a = true ∧ p.all t = true -/ exact add_nonneg (ht _ l.1) (mul_nonneg x0 (ih l.2))
    --> l : (Nat.rec (motive := fun x => List α → Bool) (fun x => false) (fun x r p => (List.take 1 p).all t && (p.all t || r (sh o p) && r (sh o p.reverse))) n (sh o p) && Nat.rec (motive := fun x => List α → Bool) (fun x => false) (fun x r p => (List.take 1 p).all t && (p.all t || r (sh o p) && r (sh o p.reverse))) n (sh o p.reverse)) = true
    have l := Bool.and_eq_true_iff.1 l
    --> l : … = true ∧ … = true
    rcases le_total 1 x with a | a
    --> a : 1 ≤ x
    · simpa [ev_sh h] using ih _ l.1 _ (sub_nonneg.2 a)
    --> a : x ≤ 1
    exact le_on_closure (s := Ioc 0 1) (fun x m => ev_unit h (ih _ l.2) m.1 m.2) continuousOn_const (ev_c p).continuousOn (by simp [x0, a])
variable [Ops α]
def pml (p q : List α) : List α := p.rec [] fun c _ r => pad Ops.ad (q.map (Ops.ml c)) (Ops.z :: r)
instance opsL : Ops (List α) := ⟨pad Ops.ad, fun p q => q.rec [] fun _ _ _ => pml p q, fun q => List.map (Ops.sm q), []⟩
infixl:65 " +. " => Ops.ad
infixl:70 " *. " => Ops.ml
infixr:73 " •. " => Ops.sm
def sb (a b : α) : α := a +. (-1) •. b
infixl:65 " -. " => sb
lemma ev_map {g : γ → ℝ} {m : γ → α} (c : ℝ) (h : ∀ a, f (m a) = c * g a) (p : List γ) (x) : ev f (p.map m) x = c * ev g p x := by
  induction p <;> simp [*]; /-> head✝ : γ;  tail_ih✝ : ev f (List.map m tail✝) x = c * ev g tail✝ x  ⊢ c * g head✝ + x * (c * ev g tail✝ x) = c * (g head✝ + x * ev g tail✝ x) -/ ring
def hor (p : List α) (a : α) : α := p.rec Ops.z fun c _ r => c +. a *. r
def scg (p : List α) (a : α) : α → List α := p.rec (fun _ => []) fun c _ r w => w *. c :: r (a *. w)
def scl (p : List α) (a : α) : List α := p.rec [] fun c p _ => c :: scg p a a
def der (p : List α) : List α := p.rec [] fun _ p r => p +. (Ops.z :: r)
def ant (p : List α) : ℕ → List α := p.rec (fun _ => []) fun c _ r n => (1 / (n + 1)) •. c :: r (n + 1)
def mo (n : ℕ) (p : List α) : List α := List.replicate (n + 1) Ops.z ++ ant p n
def kp (a : α) (p : List α) : List α := [hor (mo 2 p) a] -. mo 2 p -. (Ops.z :: ([hor (mo 1 p) a] -. mo 1 p))
namespace Hom
variable (h : Hom f)
include h
lemma su (a b) : f (a -. b) = f a - f b := by simp [sb, h.ad, h.sm]; /-> ⊢ f a + -f b = f a - f b -/ ring
lemma up (x) : Hom (ev f · x) := by
  refine ⟨fun _ _ => ev_pad h.ad _ _ _, fun p q => ?_, fun q p => ev_map _ (h.sm q) _ _, rfl⟩
  --> p q : List α  ⊢ ev f (p *. q) x = ev f p x * ev f q x
  have : ev f (pml p q) x = ev f p x * ev f q x := by
    induction p with
    --> ⊢ ev f (pml [] q) x = ev f [] x * ev f q x
    | nil => simp [pml]
    --> a : α;  ih : ev f (pml p q) x = ev f p x * ev f q x
    --> ⊢ ev f (pml (a :: p) q) x = ev f (a :: p) x * ev f q x
    | cons a p ih => change ev f (pad _ _ (_ :: pml p q)) x = _; simp [ev_pad h.ad, ev_map _ (h.ml a), ih, h.z]; /-> ⊢ f a * ev f q x + x * (ev f p x * ev f q x) = (f a + x * ev f p x) * ev f q x -/ ring
  cases q; exact (mul_zero _).symm; /-> head✝ : α;  this : ev f (pml p (head✝ :: tail✝)) x = ev f p x * ev f (head✝ :: tail✝) x  ⊢ ev f (p *. (head✝ :: tail✝)) x = ev f p x * ev f (head✝ :: tail✝) x -/ exact this
lemma ho (p a) : f (hor p a) = ev f p (f a) := by
  induction p with
  --> ⊢ f (hor [] a) = ev f [] (f a)
  | nil => exact h.z
  --> c : α;  ih : f (hor p a) = ev f p (f a)  ⊢ f (hor (c :: p) a) = ev f (c :: p) (f a)
  | cons c p ih => change f (c +. a *. hor p a) = _; /-> ⊢ f (c +. a *. hor p a) = ev f (c :: p) (f a) -/ simp [h.ad, h.ml, ih]
lemma sc (p a x) : ev f (scl p a) x = ev f p (x * f a) := by
  have : ∀ p w, ev f (scg p a w) x = f w * ev f p (x * f a) := fun p w => by
    --> w : α  ⊢ ev f (scg p a w) x = f w * ev f p (x * f a)
    induction p generalizing w with
    --> ⊢ ev f (scg [] a w) x = f w * ev f [] (x * f a)
    | nil => exact (mul_zero _).symm
    --> c : α;  ih : ∀ (w : α), ev f (scg p a w) x = f w * ev f p (x * f a)
    --> ⊢ ev f (scg (c :: p) a w) x = f w * ev f (c :: p) (x * f a)
    | cons c p ih => change ev f (_ :: scg p a _) x = _; simp [h.ml, ih]; /-> ⊢ f w * f c + x * (f a * f w * ev f p (x * f a)) = f w * (f c + x * f a * ev f p (x * f a)) -/ ring
  cases p with
  --> ⊢ ev f (scl [] a) x = ev f [] (x * f a)
  | nil => rfl
  --> c : α  ⊢ ev f (scl (c :: p) a) x = ev f (c :: p) (x * f a)
  | cons c p => change ev f (c :: scg p a a) x = _; /-> ⊢ ev f (c :: scg p a a) x = ev f (c :: p) (x * f a) -/ simp [this, mul_assoc]
lemma de (p x) : HasDerivAt (ev f p) (ev f (der p) x) x := by
  induction p with
  --> ⊢ HasDerivAt (ev f []) (ev f (der []) x) x
  | nil => exact hasDerivAt_const x (0:ℝ)
  | cons c p ih =>
    --> c : α;  ih : HasDerivAt (ev f p) (ev f (der p) x) x
    --> ⊢ HasDerivAt (ev f (c :: p)) (ev f (der (c :: p)) x) x
    refine (((hasDerivAt_id' x).fun_mul ih).const_add (f c)).congr_deriv ?_
    --> ⊢ 1 * ev f p x + x * ev f (der p) x = ev f (der (c :: p)) x
    change _ = ev f (p +. (_ :: der p)) x; /-> ⊢ 1 * ev f p x + x * ev f (der p) x = ev f (p +. Ops.z :: der p) x -/ simp [(h.up x).ad, h.z]
lemma mm (n p x) : ev f (mo n p) x = mom n (ev f p) x := by
  have : ∀ n p, ev f (List.replicate n Ops.z ++ p) x = x ^ n * ev f p x := fun n p => by induction n <;> simp [List.replicate, h.z, *]; /-> a✝ : ev f (List.replicate n✝ Ops.z ++ p) x = x ^ n✝ * ev f p x  ⊢ x * (x ^ n✝ * ev f p x) = x ^ (n✝ + 1) * ev f p x -/ ring
  rw [mo, this]
  --> ⊢ x ^ (n + 1) * ev f (ant p n) x = mom n (ev f p) x
  induction p generalizing n with
  --> ⊢ x ^ (n + 1) * ev f (ant [] n) x = mom n (ev f []) x
  | nil => simp [mom, ant]
  | cons c p ih =>
    --> c : α;  ih : ∀ (n : ℕ), x ^ (n + 1) * ev f (ant p n) x = mom n (ev f p) x
    --> ⊢ x ^ (n + 1) * ev f (ant (c :: p) n) x = mom n (ev f (c :: p)) x
    change _ * ev f (_ :: ant p (n + 1)) x = _
    --> ⊢ x ^ (n + 1) * ev f ((1 / (↑n + 1)) •. c :: ant p (n + 1)) x = mom n (ev f (c :: p)) x
    simp only [mom, ev_cons, mul_add, ← mul_assoc, ← pow_succ, ih]
    --> ⊢ x ^ (n + 1) * f ((1 / (↑n + 1)) •. c) + ∫ (s : ℝ) in 0..x, s ^ (n + 1) * ev f p s = ∫ (s : ℝ) in 0..x, s ^ n * f c + s ^ (n + 1) * ev f p s
    rw [intervalIntegral.integral_add (Continuous.intervalIntegrable (by fun_prop) _ _) (Continuous.intervalIntegrable (by fun_prop) _ _)]
    --> ⊢ … = (∫ (x : ℝ) in 0..x, x ^ n * f c) + ∫ (x : ℝ) in 0..x, x ^ (n + 1) * ev f p x
    simp [h.sm]; /-> ⊢ x ^ (n + 1) * ((↑n + 1)⁻¹ * f c) = x ^ (n + 1) / (↑n + 1) * f c -/ ring
lemma kk (a p) {r} (r0 : 0 < r) (l : r ≤ f a) : ev f (kp a p) r = r * Kf (f a) (ev f p) r := by
  simp [kp, (h.up r).su, h.ho, h.mm, h.z, Kf, ph, l]; field_simp; /-> ⊢ mom 2 (ev f p) (f a) - mom 2 (ev f p) r - r * (mom 1 (ev f p) (f a) - mom 1 (ev f p) r) = mom 2 (ev f p) (f a) - (mom 2 (ev f p) r + r * (mom 1 (ev f p) (f a) - mom 1 (ev f p) r)) -/ ring
lemma chk {t n p a r} (ht : ∀ a, t a = true → 0 ≤ f a) (k : pos Ops.ad t n (sh Ops.ad (scl p a).reverse) = true) (r0 : 0 < r) (l : r ≤ f a) : 0 ≤ ev f p r := by
  have a0 := r0.trans_le l
  --> a0 : 0 < f a
  simpa [h.sc, a0.ne'] using ev_unit h.ad (pos_ok h.ad ht _ _ k) (div_pos r0 a0) ((div_le_one a0).2 l)
end Hom
abbrev P1 := List ℚ
abbrev P2 := List P1
def v1 (p : P1) : ℝ → ℝ := ev (fun q : ℚ => (q : ℝ)) p
def v2 (p : P2) (d : ℝ) : ℝ → ℝ := ev (v1 · d) p
lemma H0 : Hom (fun q : ℚ => (q : ℝ)) := ⟨Rat.cast_add, Rat.cast_mul, Rat.cast_mul, Rat.cast_zero⟩
lemma H1 (x) : Hom (v1 · x) := H0.up x
lemma H2 (d x) : Hom (v2 · d x) := (H1 d).up x
@[simp] lemma v1_nil (x) : v1 [] x = 0 := rfl
@[simp] lemma v1_cons (c p x) : v1 (c :: p) x = c + x * v1 p x := rfl
@[simp] lemma v2_nil (d x) : v2 [] d x = 0 := rfl
@[simp] lemma v2_cons (c p d x) : v2 (c :: p) d x = v1 c d + x * v2 p d x := rfl
@[simp] lemma v1_ad (p q x) : v1 (p +. q) x = v1 p x + v1 q x := (H1 x).ad p q
@[simp] lemma v1_su (p q x) : v1 (p -. q) x = v1 p x - v1 q x := (H1 x).su p q
@[simp] lemma v1_ml (p q x) : v1 (p *. q) x = v1 p x * v1 q x := (H1 x).ml p q
@[simp] lemma v1_sm (p q x) : v1 (p •. q) x = p * v1 q x := (H1 x).sm p q
@[simp] lemma v1_mo (n p x) : v1 (mo n p) x = mom n (fun s => v1 p s) x := H0.mm n p x
@[simp] lemma v0_ho (p : P1) (a) : ((hor p a : ℚ) : ℝ) = v1 p a := H0.ho p a
@[simp] lemma v2_ad (p q d x) : v2 (p +. q) d x = v2 p d x + v2 q d x := (H2 d x).ad p q
@[simp] lemma v2_su (p q d x) : v2 (p -. q) d x = v2 p d x - v2 q d x := (H2 d x).su p q
@[simp] lemma v2_ml (p q d x) : v2 (p *. q) d x = v2 p d x * v2 q d x := (H2 d x).ml p q
@[simp] lemma v2_mo (n p d x) : v2 (mo n p) d x = mom n (fun s => v2 p d s) x := (H1 d).mm n p x
@[simp] lemma v1_ho (p : P2) (a d) : v1 (hor p a) d = v2 p d (v1 a d) := (H1 d).ho p a
@[fun_prop] lemma v1_c (p) : Continuous (v1 p) := ev_c p
lemma v1_d (p x) : HasDerivAt (v1 p) (v1 (der p) x) x := H0.de p x
def lf (p : P1) : P2 := p.map ([·])
@[simp] lemma v2_lf (p d x) : v2 (lf p) d x = v1 p x := by unfold lf; /-> ⊢ v2 (List.map (fun x => [x]) p) d x = v1 p x -/ induction p <;> simp [*]
def zsub (a b : ℕ) : ℤ := (Nat.ble b a).rec (.negSucc (Nat.sub b a.succ)) (.ofNat (Nat.sub a b))
lemma zsub_eq (a b : ℕ) : zsub a b = a - b := by
  unfold zsub; cases h : Nat.ble b a
  · have : ¬ b ≤ a := by rw [← Nat.ble_eq, h]; simp
    change Int.negSucc (b - (a + 1)) = _; omega
  · exact Int.ofNat_sub (Nat.le_of_ble_eq_true h)
def zadd (x y : ℤ) : ℤ := x.rec (fun a => y.rec (fun b => .ofNat (Nat.add a b)) fun b => zsub a b.succ) fun a => y.rec (fun b => zsub b a.succ) fun b => .negSucc (Nat.add a b.succ)
lemma zadd_eq (x y : ℤ) : (zadd x y : ℝ) = x + y := by
  norm_cast
  --> ⊢ zadd x y = x + y
  rcases x with a | a <;> rcases y with b | b
  --> a b : ℕ  ⊢ zadd (Int.ofNat a) (Int.ofNat b) = Int.ofNat a + Int.ofNat b
  · rfl
  --> a b : ℕ  ⊢ zadd (Int.ofNat a) (Int.negSucc b) = Int.ofNat a + Int.negSucc b
  · change zsub a (b + 1) = (a : ℤ) + _; rw [zsub_eq]; /-> ⊢ ↑a - ↑(b + 1) = ↑a + Int.negSucc b -/ omega
  --> a b : ℕ  ⊢ zadd (Int.negSucc a) (Int.ofNat b) = Int.negSucc a + Int.ofNat b
  · change zsub b (a + 1) = _ + (b : ℤ); rw [zsub_eq]; /-> ⊢ ↑b - ↑(a + 1) = Int.negSucc a + ↑b -/ omega
  --> a b : ℕ  ⊢ zadd (Int.negSucc a) (Int.negSucc b) = Int.negSucc a + Int.negSucc b
  · rfl
def toZ (L : ℕ) (p : P1) : List ℤ := p.map fun q => ⌊(L : ℚ) * q⌋
def lcd (p : P1) : ℕ := p.rec 1 fun q _ r => Nat.lcm q.den r
def ck (a : ℚ) (p : P1) : Bool := 0 < a ∧ 0 < lcd (scl p a) ∧ pos zadd (0 ≤ ·) 60 (sh zadd (toZ (lcd (scl p a)) (scl p a)).reverse)
lemma ck_ok {a p} (h : ck a p = true) (x) (m : x ∈ Icc (0:ℝ) a) : 0 ≤ v1 p x := by
  obtain ⟨a0, l0, k⟩ := of_decide_eq_true h
  --> a0 : 0 < a;  l0 : 0 < lcd (scl p a)
  --> k : pos zadd (fun x => decide (0 ≤ x)) 60 (sh zadd (toZ (lcd (scl p a)) (scl p a)).reverse) = true
  have a0 : (0:ℝ) < a := by simpa
  refine le_on_closure (s := Ioc 0 (a:ℝ)) (fun x m => ?_) continuousOn_const (v1_c p).continuousOn (by rwa [closure_Ioc a0.ne])
  --> m✝ : x✝ ∈ Icc 0 ↑a;  m : x ∈ Ioc 0 ↑a
  have x0 := div_pos m.1 a0
  --> x0 : 0 < x / ↑a
  have u := ev_unit (f := fun z : ℤ => (z : ℝ)) zadd_eq (pos_ok zadd_eq (by simp) _ _ k) x0 ((div_le_one a0).2 m.2)
  --> u : 0 ≤ ev (fun z => ↑z) (toZ (lcd (scl p a)) (scl p a)) (x / ↑a)
  have : ∀ L p, ev (fun z : ℤ => (z : ℝ)) (toZ L p) (x / a) ≤ L * v1 p (x / a) := fun L p => by
    --> h : ck a p✝ = true;  l0 : 0 < lcd (scl p✝ a)
    --> k : pos zadd (fun x => decide (0 ≤ x)) 60 (sh zadd (toZ (lcd (scl p✝ a)) (scl p✝ a)).reverse) = true
    --> u : 0 ≤ ev (fun z => ↑z) (toZ (lcd (scl p✝ a)) (scl p✝ a)) (x / ↑a);  L : ℕ
    --> ⊢ ev (fun z => ↑z) (toZ L p) (x / ↑a) ≤ ↑L * v1 p (x / ↑a)
    unfold toZ
    --> ⊢ ev (fun z => ↑z) (List.map (fun q => ⌊↑L * q⌋) p) (x / ↑a) ≤ ↑L * v1 p (x / ↑a)
    induction p with
    --> h : ck a p = true;  l0 : 0 < lcd (scl p a)
    --> k : pos zadd (fun x => decide (0 ≤ x)) 60 (sh zadd (toZ (lcd (scl p a)) (scl p a)).reverse) = true
    --> u : 0 ≤ ev (fun z => ↑z) (toZ (lcd (scl p a)) (scl p a)) (x / ↑a)
    --> ⊢ ev (fun z => ↑z) (List.map (fun q => ⌊↑L * q⌋) []) (x / ↑a) ≤ ↑L * v1 [] (x / ↑a)
    | nil => simp
    | cons c p ih =>
      --> c : ℚ;  p : List ℚ
      --> ih : ev (fun z => ↑z) (List.map (fun q => ⌊↑L * q⌋) p) (x / ↑a) ≤ ↑L * v1 p (x / ↑a)
      --> ⊢ ev (fun z => ↑z) (List.map (fun q => ⌊↑L * q⌋) (c :: p)) (x / ↑a) ≤ ↑L * v1 (c :: p) (x / ↑a)
      have : (⌊(L:ℚ) * c⌋ : ℝ) ≤ L * c := by exact_mod_cast Int.floor_le ((L:ℚ) * c)
      simp only [List.map_cons, ev_cons, v1_cons]; /-> ⊢ ↑⌊↑L * c⌋ + x / ↑a * ev (fun z => ↑z) (List.map (fun q => ⌊↑L * q⌋) p) (x / ↑a) ≤ ↑L * (↑c + x / ↑a * v1 p (x / ↑a)) -/ linear_combination this + x / a * ih
  simpa [v1, H0.sc, div_mul_cancel₀ _ a0.ne'] using nonneg_of_mul_nonneg_right (u.trans (this _ _)) (by simpa)
def ck2 (a : ℚ) (b : P1) (p : P2) : Bool := pos Ops.ad (ck a) 60 (sh Ops.ad (scl p b).reverse)
lemma ck2_ok {a b p} (h : ck2 a b p = true) {d r} (m : d ∈ Icc (0:ℝ) a) (r0 : 0 < r) (l : r ≤ v1 b d) : 0 ≤ v2 p d r :=
  (H1 d).chk (fun _ k => ck_ok k d m) h r0 l
lemma v1_kp {a : ℚ} {r : ℝ} (r0 : 0 < r) (l : r ≤ a) (p) : v1 (kp a p) r = r * Kf a (v1 p) r := H0.kk a p r0 l
lemma v2_kp {d r : ℝ} (r0 : 0 < r) (l : r ≤ d) (p) : v2 (kp [0, 1] p) d r = r * Kf d (fun s => v2 p d s) r := by
  simpa [v2] using (H1 d).kk [0, 1] p r0 (by simpa)
lemma v2_cd (p) : ContDiff ℝ 1 fun q : ℝ × ℝ => v2 p q.1 q.2 := by
  induction p with
  --> ⊢ ContDiff ℝ 1 fun q => v2 [] q.1 q.2
  | nil => exact contDiff_const (c := (0:ℝ))
  --> a : P1;  p : List P1;  ih : ContDiff ℝ 1 fun q => v2 p q.1 q.2
  --> ⊢ ContDiff ℝ 1 fun q => v2 (a :: p) q.1 q.2
  | cons a p ih => exact ((ev_cd a).comp contDiff_fst).add (contDiff_snd.mul ih)
lemma v2_dd (p : P2) (d s) : HasDerivAt (v2 p · s) (v2 (p.map der) d s) d := by
  induction p with
  --> ⊢ HasDerivAt (fun x => v2 [] x s) (v2 (List.map der []) d s) d
  | nil => exact hasDerivAt_const d (0:ℝ)
  --> a : P1;  p : List P1;  ih : HasDerivAt (fun x => v2 p x s) (v2 (List.map der p) d s) d
  --> ⊢ HasDerivAt (fun x => v2 (a :: p) x s) (v2 (List.map der (a :: p)) d s) d
  | cons a p ih => exact (v1_d a d).add (ih.const_mul s)
lemma v1_zero {p : P1} (h : ∀ c ∈ p, c = 0) (x) : v1 p x = 0 := by
  induction p with
  --> h : ∀ c ∈ [], c = 0  ⊢ v1 [] x = 0
  | nil => rfl
  --> a : ℚ;  p : List ℚ;  ih : (∀ c ∈ p, c = 0) → v1 p x = 0;  h : ∀ c ∈ a :: p, c = 0
  --> ⊢ v1 (a :: p) x = 0
  | cons a p ih => rw [List.forall_mem_cons] at h; /-> h : a = 0 ∧ ∀ x ∈ p, x = 0 -/ simp [h.1, ih h.2]
/-- The numerical certificate. -/
structure Dat where
  (a La C η b t U R c : ℚ)
  (G : P2)
  (p m Y h u w β X q : P1)
namespace Dat
variable (x : Dat)
def ip (n : ℕ) (F G : P2) : P1 := hor (mo n (F *. G)) [0, 1]
def S : P1 := ip 2 x.G x.G
def K : P1 := kp x.a x.p
def A : P1 := (1 / 2) •. ip 2 (der x.G) (der x.G) -. x.C •. x.S +. (33817481 / 100000000) •. ([x.La] -. (1 / 6) •. (hor (mo 4 x.p) x.a •. x.S -. ip 4 x.G x.G)) +. [3 * x.η]
def M : P1 := 0 :: x.La •. (x.p -. x.m)
def F : P1 := kp x.b x.Y -. kp x.a x.m
def Z : P1 := (0 :: x.β *. x.X) +. (1 / 2) •. ((0 :: der x.β) -. x.β)
structure OK : Prop where
  a1 : 1 ≤ x.a
  La0 : 0 < x.La
  η0 : 0 < x.η
  g0 : ∀ c ∈ hor x.G [0, 1], c = 0
  sd : ∀ c ∈ der x.S -. 2 •. ip 2 x.G (x.G.map der), c = 0
  sb : ck x.a ([1] -. x.S)
  p0 : hor x.p x.a = 0
  p1 : hor (mo 2 x.p) x.a = 1
  K0 : ck x.a x.K
  K1 : ck (1 / 2) (x.K -. [0, 1])
  m0 : ck x.a x.m
  k1 : ck2 x.a [0, 1] ([x.M] -. [x.K] *. lf x.S)
  k2 : ck2 x.a [0, 1] (lf x.M -. [x.S] *. lf x.K +. kp [0, 1] (x.G *. x.G))
  A0 : hor x.A x.a ≤ 0
  A1 : ck x.a ((0 :: (x.La •. (x.p +. x.m) -. x.A -. (1 / 2) •. ip 2 (x.G.map der) (x.G.map der))) -. x.S *. x.K)
  pp : ck x.a x.p
  ab : x.a ≤ x.b
  ne : hor (mo 2 x.m) x.a = hor (mo 2 x.Y) x.b
  f1 : ck x.a x.F
  f2 : ck x.a ((0 :: x.La •. x.Y) -. x.F)
  f3 : ck x.a ((0 :: x.h) +. [-1, x.t] +. x.K +. x.F)
  f4 : ck (x.b - x.a) (hor (lf (kp x.b x.Y)) [x.a, 1])
  f5 : ck (x.b - x.a) (hor (lf ((0 :: x.La •. x.Y) -. kp x.b x.Y)) [x.a, 1])
  f6 : ck (x.b - x.a) (hor (lf ([-1, x.t] +. kp x.b x.Y)) [x.a, 1])
  f7 : 1 ≤ x.t * x.b
  u0 : ck x.a x.u
  w0 : ck x.a x.w
  yo : ck2 x.a [x.a] ([x.u] +. lf x.w -. [x.p] *. lf x.h)
  hU : x.t + hor (mo 2 x.u) x.a + hor (mo 2 x.w) x.a + 2 * x.C + 33817481 / 300000000 * hor (mo 4 x.p) x.a ≤ x.U
  U4 : x.U ≤ 4
  R0 : 0 < x.R
  c0 : 0 < x.c
  b0 : ck x.R x.β
  bR : hor x.β x.R = 0
  zR : hor x.Z x.R = 0
  c1 : x.c < 3 / 2 * hor x.β 0
  du : ck x.R ([1, -x.U] *. x.β +. [0, 1, -1 / x.R] -. der x.Z -. (0 :: x.β *. x.X *. x.X) -. [x.R, -1] *. x.q *. x.q)
lemma qe {a b : ℚ} (h : a = b) : (a : ℝ) = b := by rw [h]
lemma ql {a b : ℚ} (h : a ≤ b) : (a : ℝ) ≤ b := by simpa
lemma qt {a b : ℚ} (h : a < b) : (a : ℝ) < b := by simpa
variable {x} (o : x.OK)
include o
lemma a1 : (1:ℝ) ≤ x.a := mod_cast o.a1
lemma K0 (r) (h : 0 < r) : 0 ≤ Kf x.a (v1 x.p) r := by
  rcases le_total r x.a with l | l
  --> l : r ≤ ↑x.a
  · simpa [K, v1_kp h l, h] using ck_ok o.K0 r ⟨h.le, l⟩
  --> l : ↑x.a ≤ r
  · rw [Kf_out l]
def cert : Cert where
  a := x.a
  La := x.La
  C := x.C
  η := x.η
  Sb := 1
  G := v2 x.G
  Gs := v2 (der x.G)
  Gd := v2 (x.G.map der)
  S := v1 x.S
  p := v1 x.p
  m r := x.La * v1 x.m r
  A := v1 x.A
  a0 := by linarith [a1 o]
  La0 := mod_cast o.La0
  η0 := mod_cast o.η0
  gl := v2_cd _
  gsc _ := ev_c _
  gdc _ := ev_c _
  gs d := (H1 d).de _
  gd := v2_dd _
  g0 := by simpa using v1_zero o.g0
  se := by simp [S, ip, sq]
  sl := ev_cd _
  sd d := (v1_d _ _).congr_deriv (by simpa [sub_eq_zero, ip] using v1_zero o.sd d)
  sb := by simpa using ck_ok o.sb
  pl := LL.of (ev_cd _)
  p0 := by simpa using qe o.p0
  p1 := by simpa using qe o.p1
  K0 := K0 o
  K1 r a b := by simpa [K, v1_kp (a := x.a) a (by linarith [a1 o]), a] using ck_ok o.K1 r ⟨a.le, by simpa using b.le⟩
  mc := by fun_prop
  m0 r h := mul_nonneg (mod_cast o.La0.le) (ck_ok o.m0 r h)
  hA d := by simp [A, ip, sq, ka]; /-> ⊢ 2⁻¹ * mom 2 (fun s => v2 (der x.G) d s * v2 (der x.G) d s) d - ↑x.C * v1 x.S d + 33817481 / 100000000 * (↑x.La - 6⁻¹ * (mom 4 (fun s => v1 x.p s) ↑x.a * v1 x.S d - mom 4 (fun s => v2 x.G d s * v2 x.G d s) d)) = mom 2 (fun s => v2 (der x.G) d s * v2 (der x.G) d s) d / 2 - ↑x.C * v1 x.S d + 0.33817481 * (↑x.La - (v1 x.S d * mom 4 (v1 x.p) ↑x.a - mom 4 (fun s => v2 x.G d s * v2 x.G d s) d) / 6) -/ ring
  hk d h r r0 := by
    --> ⊢ 0 ≤ ↑x.La * cut (↑x.a) (v1 x.p) r - cut (↑x.a) (fun r => ↑x.La * v1 x.m r) r - (v1 x.S d * Kf (↑x.a) (v1 x.p) r - Kf d (fun s => v2 x.G d s ^ 2) r)
    rcases le_or_gt (x.a : ℝ) r with l | l
    --> l : ↑x.a ≤ r
    · simp [cut, l.not_gt, Kf_out l, Kf_out (h.2.trans l)]
    --> l : r < ↑x.a
    simp only [cut, if_pos l]
    --> ⊢ 0 ≤ ↑x.La * v1 x.p r - ↑x.La * v1 x.m r - (v1 x.S d * Kf (↑x.a) (v1 x.p) r - Kf d (fun s => v2 x.G d s ^ 2) r)
    refine nonneg_of_mul_nonneg_right ?_ r0
    --> ⊢ 0 ≤ r * (↑x.La * v1 x.p r - ↑x.La * v1 x.m r - …)
    rcases le_total r d with k | k
    --> k : r ≤ d
    · have := ck2_ok o.k2 h r0 (by simpa)
      --> this : 0 ≤ v2 (lf x.M -. [x.S] *. lf x.K +. kp [0, 1] (x.G *. x.G)) d r
      simp [M, K, v1_kp r0 l.le, v2_kp r0 k, ← sq] at this; /-> this : 0 ≤ r * (↑x.La * (v1 x.p r - v1 x.m r)) - v1 x.S d * (r * Kf (↑x.a) (v1 x.p) r) + r * Kf d (fun s => v2 x.G d s ^ 2) r -/ linarith
    --> k : d ≤ r
    · have a : 0 ≤ v2 _ r d := le_on_closure (s := Ioc 0 r) (fun d m => ck2_ok o.k1 ⟨r0.le, l.le⟩ m.1 (by simpa using m.2)) continuousOn_const (ev_c _).continuousOn (by simp [closure_Ioc r0.ne, h.1, k])
      --> a : 0 ≤ v2 ([x.M] -. [x.K] *. lf x.S) r d
      simp [M, K, v1_kp r0 l.le] at a
      --> a : r * Kf (↑x.a) (v1 x.p) r * v1 x.S d ≤ r * (↑x.La * (v1 x.p r - v1 x.m r))
      rw [Kf_out k]; /-> ⊢ 0 ≤ r * (↑x.La * v1 x.p r - ↑x.La * v1 x.m r - (v1 x.S d * Kf (↑x.a) (v1 x.p) r - 0)) -/ linarith
  A0 := by simpa using ql o.A0
  A1 d a b := by
    --> ⊢ v1 x.A d + mom 2 (fun s => v2 (List.map der x.G) d s ^ 2) d / 2 ≤ ↑x.La * v1 x.p d + ↑x.La * v1 x.m d - v1 x.S d * Kf (↑x.a) (v1 x.p) d
    have := ck_ok o.A1 d ⟨a.le, b.le⟩
    --> this : 0 ≤ v1 (0 :: (x.La •. (x.p +. x.m) -. x.A -. (1 / 2) •. ip 2 (List.map der x.G) (List.map der x.G)) -. x.S *. x.K) d
    simp [ip, K, v1_kp a b.le, ← sq] at this
    --> this : v1 x.S d * (d * Kf (↑x.a) (v1 x.p) d) ≤ d * (↑x.La * (v1 x.p d + v1 x.m d) - v1 x.A d - 2⁻¹ * mom 2 (fun s => v2 (List.map der x.G) d s ^ 2) d)
    refine le_of_mul_le_mul_left ?_ a; /-> ⊢ d * (v1 x.A d + …) ≤ d * (↑x.La * v1 x.p d + ↑x.La * v1 x.m d - v1 x.S d * Kf (↑x.a) (v1 x.p) d) -/ linarith
lemma scr0 {r : ℝ} (r0 : 0 < r) (f : ℝ) (hf : f = ph x.a (v1 x.m) r - ph x.b (v1 x.Y) r) :
    0 ≤ f ∧ f ≤ x.La * cut x.b (v1 x.Y) r ∧ ph x.a (v1 x.p) r - f ≤ x.t + cut x.a (v1 x.h) r := by
  have ne := qe o.ne; have p1 := qe o.p1; have ab := ql o.ab
  --> ne : ↑(hor (mo 2 x.m) x.a) = ↑(hor (mo 2 x.Y) x.b);  p1 : ↑(hor (mo 2 x.p) x.a) = ↑1
  --> ab : ↑x.a ≤ ↑x.b
  simp at ne p1; eta_reduce at ne p1
  --> ne : mom 2 (v1 x.m) ↑x.a = mom 2 (v1 x.Y) ↑x.b;  p1 : mom 2 (v1 x.p) ↑x.a = 1
  have e : ∀ a f, ph a f r = mom 2 f a / r - Kf a f r := by simp [Kf]
  simp only [hf, e, ne, p1, cut]
  have i := mul_one_div_cancel r0.ne'
  --> i : r * (1 / r) = 1  ⊢ (long)
  split_ifs with b a a
  --> b : r < ↑x.b;  a : r < ↑x.a
  --> ⊢ 0 ≤ mom 2 (v1 x.Y) ↑x.b / r - Kf (↑x.a) (v1 x.m) r - (mom 2 (v1 x.Y) ↑x.b / r - Kf (↑x.b) (v1 x.Y) r) ∧ mom 2 (v1 x.Y) ↑x.b / r - Kf (↑x.a) (v1 x.m) r - (mom 2 (v1 x.Y) ↑x.b / r - Kf (↑x.b) (v1 x.Y) r) ≤ ↑x.La * v1 x.Y r ∧ 1 / r - Kf (↑x.a) (v1 x.p) r - (mom 2 (v1 x.Y) ↑x.b / r - Kf (↑x.a) (v1 x.m) r - (mom 2 (v1 x.Y) ↑x.b / r - Kf (↑x.b) (v1 x.Y) r)) ≤ ↑x.t + v1 x.h r
  · have h1 := ck_ok o.f1 r ⟨r0.le, a.le⟩; have h2 := ck_ok o.f2 r ⟨r0.le, a.le⟩; have h3 := ck_ok o.f3 r ⟨r0.le, a.le⟩
    --> h1 : 0 ≤ v1 x.F r;  h2 : 0 ≤ v1 (0 :: x.La •. x.Y -. x.F) r
    --> h3 : 0 ≤ v1 (0 :: x.h +. [-1, x.t] +. x.K +. x.F) r
    simp [F, K, v1_kp r0 a.le, v1_kp r0 b.le] at h1 h2 h3
    --> h1 : r * Kf (↑x.a) (v1 x.m) r ≤ r * Kf (↑x.b) (v1 x.Y) r
    --> h2 : r * Kf (↑x.b) (v1 x.Y) r ≤ r * (↑x.La * v1 x.Y r) + r * Kf (↑x.a) (v1 x.m) r
    --> h3 : 0 ≤ r * v1 x.h r + (-1 + r * ↑x.t) + r * Kf (↑x.a) (v1 x.p) r + (r * Kf (↑x.b) (v1 x.Y) r - r * Kf (↑x.a) (v1 x.m) r)
    and_intros <;> refine le_of_mul_le_mul_left ?_ r0 <;> linarith
  --> b : r < ↑x.b;  a : ¬r < ↑x.a
  --> ⊢ 0 ≤ mom 2 (v1 x.Y) ↑x.b / r - Kf (↑x.a) (v1 x.m) r - (mom 2 (v1 x.Y) ↑x.b / r - Kf (↑x.b) (v1 x.Y) r) ∧ mom 2 (v1 x.Y) ↑x.b / r - Kf (↑x.a) (v1 x.m) r - (mom 2 (v1 x.Y) ↑x.b / r - Kf (↑x.b) (v1 x.Y) r) ≤ ↑x.La * v1 x.Y r ∧ 1 / r - Kf (↑x.a) (v1 x.p) r - (mom 2 (v1 x.Y) ↑x.b / r - Kf (↑x.a) (v1 x.m) r - (mom 2 (v1 x.Y) ↑x.b / r - Kf (↑x.b) (v1 x.Y) r)) ≤ ↑x.t + 0
  · have m : r - x.a ∈ Icc (0:ℝ) (x.b - x.a : ℚ) := by simp [not_lt.1 a, b.le]
    have h1 := ck_ok o.f4 _ m; have h2 := ck_ok o.f5 _ m; have h3 := ck_ok o.f6 _ m
    --> h1 : 0 ≤ v1 (hor (lf (kp x.b x.Y)) [x.a, 1]) (r - ↑x.a)
    --> h2 : 0 ≤ v1 (hor (lf (0 :: x.La •. x.Y -. kp x.b x.Y)) [x.a, 1]) (r - ↑x.a)
    --> h3 : 0 ≤ v1 (hor (lf ([-1, x.t] +. kp x.b x.Y)) [x.a, 1]) (r - ↑x.a)
    simp [v1_kp r0 b.le] at h1 h2 h3
    --> h1 : 0 ≤ r * Kf (↑x.b) (v1 x.Y) r;  h2 : r * Kf (↑x.b) (v1 x.Y) r ≤ r * (↑x.La * v1 x.Y r)
    --> h3 : 0 ≤ -1 + r * ↑x.t + r * Kf (↑x.b) (v1 x.Y) r
    simp only [Kf_out (not_lt.1 a)]
    --> ⊢ 0 ≤ mom 2 (v1 x.Y) ↑x.b / r - 0 - … ∧ mom 2 (v1 x.Y) ↑x.b / r - 0 - … ≤ ↑x.La * v1 x.Y r ∧ 1 / r - 0 - (mom 2 (v1 x.Y) ↑x.b / r - 0 - …) ≤ ↑x.t + 0
    and_intros <;> refine le_of_mul_le_mul_left ?_ r0 <;> linarith
  --> b : ¬r < ↑x.b;  a : r < ↑x.a
  --> ⊢ 0 ≤ mom 2 (v1 x.Y) ↑x.b / r - Kf (↑x.a) (v1 x.m) r - (mom 2 (v1 x.Y) ↑x.b / r - Kf (↑x.b) (v1 x.Y) r) ∧ mom 2 (v1 x.Y) ↑x.b / r - Kf (↑x.a) (v1 x.m) r - (mom 2 (v1 x.Y) ↑x.b / r - Kf (↑x.b) (v1 x.Y) r) ≤ ↑x.La * 0 ∧ 1 / r - Kf (↑x.a) (v1 x.p) r - (mom 2 (v1 x.Y) ↑x.b / r - Kf (↑x.a) (v1 x.m) r - (mom 2 (v1 x.Y) ↑x.b / r - Kf (↑x.b) (v1 x.Y) r)) ≤ ↑x.t + v1 x.h r
  · linarith
  --> b : ¬r < ↑x.b;  a : ¬r < ↑x.a
  --> ⊢ 0 ≤ mom 2 (v1 x.Y) ↑x.b / r - Kf (↑x.a) (v1 x.m) r - (mom 2 (v1 x.Y) ↑x.b / r - Kf (↑x.b) (v1 x.Y) r) ∧ mom 2 (v1 x.Y) ↑x.b / r - Kf (↑x.a) (v1 x.m) r - (mom 2 (v1 x.Y) ↑x.b / r - Kf (↑x.b) (v1 x.Y) r) ≤ ↑x.La * 0 ∧ 1 / r - Kf (↑x.a) (v1 x.p) r - (mom 2 (v1 x.Y) ↑x.b / r - Kf (↑x.a) (v1 x.m) r - (mom 2 (v1 x.Y) ↑x.b / r - Kf (↑x.b) (v1 x.Y) r)) ≤ ↑x.t + 0
  · have h := ql o.f7; have := a1 o
    --> h : ↑1 ≤ ↑(x.t * x.b);  this : 1 ≤ ↑x.a
    simp [Kf_out (not_lt.1 a), Kf_out (not_lt.1 b)] at h ⊢
    --> h : 1 ≤ ↑x.t * ↑x.b  ⊢ r⁻¹ ≤ ↑x.t
    have : (0:ℝ) ≤ x.t := by nlinarith
    field_simp; /-> ⊢ 1 ≤ r * ↑x.t -/ nlinarith
lemma scr : (cert o).Scr x.U := by
  have a0 : (0:ℝ) ≤ x.a := (cert o).a0
  have b0 := a0.trans (ql o.ab)
  --> b0 : 0 ≤ ↑x.b
  have nn : ∀ y t, 0 ≤ (cert o).μ y t := fun y t => mul_nonneg (by positivity) (cut_nn (ck_ok o.pp) _)
  refine ⟨nn, fun y => ?_⟩
  --> y : Space
  --> ⊢ ∃ ζ, Den ζ ∧ (∀ᵐ (t : Space), 0 ≤ pot ζ t ∧ (cert o).Sb * pot ζ t + 4 * π * (cert o).La * ζ t ≤ cut (cert o).a (cert o).m ‖t - y‖) ∧ ∀ (z : Space), DD ((cert o).μ z) ((cert o).μ y) - DD ((cert o).μ z) ζ ≤ ↑x.U - 2 * (cert o).C1
  have d1 := rd_den a0 (v1_c x.m) y; have d2 := rd_den b0 (v1_c x.Y) y
  --> d1 : Den (rd (↑x.a) (v1 x.m) y);  d2 : Den (rd (↑x.b) (v1 x.Y) y)
  have k := fun t (h : 0 < ‖t - y‖) => scr0 o h _ ((pot_sub d1 d2 t).trans (by rw [rd_pot a0 (v1_c _), rd_pot b0 (v1_c _)]))
  --> k : ∀ (t : Space), 0 < ‖t - y‖ → 0 ≤ pot (fun x_1 => rd (↑x.a) (v1 x.m) y x_1 - rd (↑x.b) (v1 x.Y) y x_1) t ∧ pot (fun x_1 => rd (↑x.a) (v1 x.m) y x_1 - rd (↑x.b) (v1 x.Y) y x_1) t ≤ ↑x.La * cut (↑x.b) (v1 x.Y) ‖t - y‖ ∧ ph (↑x.a) (v1 x.p) ‖t - y‖ - pot (fun x_1 => rd (↑x.a) (v1 x.m) y x_1 - rd (↑x.b) (v1 x.Y) y x_1) t ≤ ↑x.t + cut (↑x.a) (v1 x.h) ‖t - y‖
  refine ⟨_, d1.sub d2, (ae_pos y).mono fun t h => ⟨(k t h).1, ?_⟩, fun z => ?_⟩
  --> t : Space;  h : 0 < ‖t - y‖
  --> ⊢ (cert o).Sb * pot (fun x_1 => rd (↑x.a) (v1 x.m) y x_1 - rd (↑x.b) (v1 x.Y) y x_1) t + 4 * π * (cert o).La * (rd (↑x.a) (v1 x.m) y t - rd (↑x.b) (v1 x.Y) y t) ≤ cut (cert o).a (cert o).m ‖t - y‖
  · have := (k t h).2.1
    --> this : pot (fun x_1 => rd (↑x.a) (v1 x.m) y x_1 - rd (↑x.b) (v1 x.Y) y x_1) t ≤ ↑x.La * cut (↑x.b) (v1 x.Y) ‖t - y‖
    simp only [cert, show ∀ r, cut x.a (fun r => x.La * v1 x.m r) r = x.La * cut x.a (v1 x.m) r by simp [cut]]
    --> ⊢ 1 * … + 4 * π * ↑x.La * … ≤ ↑x.La * cut (↑x.a) (v1 x.m) ‖t - y‖
    rw [cut_rd] at this ⊢; /-> this : … ≤ ↑x.La * (4 * π * rd (↑x.b) (v1 x.Y) y t)  ⊢ … ≤ ↑x.La * (4 * π * rd (↑x.a) (v1 x.m) y t) -/ linarith
  --> z : Space
  --> ⊢ (DD ((cert o).μ z) ((cert o).μ y) - DD ((cert o).μ z) fun x_1 => rd (↑x.a) (v1 x.m) y x_1 - rd (↑x.b) (v1 x.Y) y x_1) ≤ ↑x.U - 2 * (cert o).C1
  have i := fun p => rd_int a0 (v1_c p)
  --> i : ∀ (p : P1) (y : Space), HI volume (rd (↑x.a) (v1 p) y) (mom 2 (v1 p) ↑x.a)
  refine (((((cert o).den z).dd ((cert o).den y)).sub (((cert o).den z).dd (d1.sub d2))).le ((((i x.p z).cmul x.t).add (i x.u z)).add (i x.w y)) ?_).trans ?_
  --> ⊢ ∀ᵐ (x_1 : Space), (cert o).μ z x_1 * pot ((cert o).μ y) x_1 - (cert o).μ z x_1 * pot (fun x_2 => rd (↑x.a) (v1 x.m) y x_2 - rd (↑x.b) (v1 x.Y) y x_2) x_1 ≤ ↑x.t * rd (↑x.a) (v1 x.p) z x_1 + rd (↑x.a) (v1 x.u) z x_1 + rd (↑x.a) (v1 x.w) y x_1
  · filter_upwards [ae_pos y] with t h
    --> t : Space;  h : 0 < ‖t - y‖
    --> ⊢ (cert o).μ z t * pot ((cert o).μ y) t - (cert o).μ z t * pot (fun x_1 => rd (↑x.a) (v1 x.m) y x_1 - rd (↑x.b) (v1 x.Y) y x_1) t ≤ ↑x.t * rd (↑x.a) (v1 x.p) z t + rd (↑x.a) (v1 x.u) z t + rd (↑x.a) (v1 x.w) y t
    rw [← mul_sub, Cert.pot_eq]
    --> ⊢ (cert o).μ z t * (ph (cert o).a (cert o).p ‖t - y‖ - …) ≤ …
    refine (mul_le_mul_of_nonneg_left (k t h).2.2 (nn z t)).trans ?_
    --> ⊢ (cert o).μ z t * (↑x.t + cut (↑x.a) (v1 x.h) ‖t - y‖) ≤ …
    have : cut x.a (v1 x.p) ‖t - z‖ * cut x.a (v1 x.h) ‖t - y‖ ≤ cut x.a (v1 x.u) ‖t - z‖ + cut x.a (v1 x.w) ‖t - y‖ := by
      have := add_nonneg (cut_nn (ck_ok o.u0) (t - z)) (cut_nn (ck_ok o.w0) (t - y))
      --> this : 0 ≤ cut (↑x.a) (v1 x.u) ‖t - z‖ + cut (↑x.a) (v1 x.w) ‖t - y‖
      unfold cut at this ⊢; split_ifs at this ⊢ with a b
      --> a : ‖t - z‖ < ↑x.a;  b : ‖t - y‖ < ↑x.a;  this : 0 ≤ v1 x.u ‖t - z‖ + v1 x.w ‖t - y‖
      --> ⊢ v1 x.p ‖t - z‖ * v1 x.h ‖t - y‖ ≤ v1 x.u ‖t - z‖ + v1 x.w ‖t - y‖
      · simpa using ck2_ok o.yo ⟨norm_nonneg _, a.le⟩ h (by simpa using b.le)
      --> a : ‖t - z‖ < ↑x.a;  b : ¬‖t - y‖ < ↑x.a;  this : 0 ≤ v1 x.u ‖t - z‖ + 0
      --> ⊢ v1 x.p ‖t - z‖ * 0 ≤ v1 x.u ‖t - z‖ + 0
      all_goals linarith
    simp only [Cert.μ, rd, cert]; /-> ⊢ (4 * π)⁻¹ * cut (↑x.a) (v1 x.p) ‖t - z‖ * … ≤ ↑x.t * ((4 * π)⁻¹ * cut (↑x.a) (v1 x.p) ‖t - z‖) + (4 * π)⁻¹ * cut (↑x.a) (v1 x.u) ‖t - z‖ + (4 * π)⁻¹ * cut (↑x.a) (v1 x.w) ‖t - y‖ -/ linear_combination (4 * π)⁻¹ * this
  --> ⊢ ↑x.t * mom 2 (v1 x.p) ↑x.a + mom 2 (v1 x.u) ↑x.a + mom 2 (v1 x.w) ↑x.a ≤ ↑x.U - 2 * (cert o).C1
  · have p1 := qe o.p1; have := ql o.hU
    --> p1 : ↑(hor (mo 2 x.p) x.a) = ↑1
    --> this : ↑(x.t + hor (mo 2 x.u) x.a + hor (mo 2 x.w) x.a + 2 * x.C + 33817481 / 300000000 * hor (mo 4 x.p) x.a) ≤ ↑x.U
    simp at p1 this; simp only [Cert.C1, cert, ka, p1]; /-> p1 : mom 2 (fun s => v1 x.p s) ↑x.a = 1;  this : ↑x.t + mom 2 (fun s => v1 x.u s) ↑x.a + mom 2 (fun s => v1 x.w s) ↑x.a + 2 * ↑x.C + 33817481 / 300000000 * mom 4 (fun s => v1 x.p s) ↑x.a ≤ ↑x.U  ⊢ ↑x.t * 1 + mom 2 (v1 x.u) ↑x.a + mom 2 (v1 x.w) ↑x.a ≤ ↑x.U - 2 * (↑x.C + 0.33817481 * mom 4 (v1 x.p) ↑x.a / 6) -/ linarith
lemma dual : Dual x.U x.R x.c (v1 x.β) (v1 (der x.β)) (v1 x.Z) (v1 (der x.Z)) (v1 x.X) :=
  ⟨mod_cast o.R0, mod_cast o.c0, v1_d _, v1_d _, v1_c _, v1_c _, LL.of (ev_cd _), fun r => by simp [Z]; ring, ck_ok o.b0,
    by simpa using qe o.bR, by simpa using qe o.zR, by simpa using qt o.c1, fun r h => (ck_ok o.du r h).trans (by simp only [v1_su, v1_ad, v1_ml, v1_cons, v1_nil]; push_cast; /-> ⊢ (1 + r * (-↑x.U + r * 0)) * v1 x.β r + (0 + r * (1 + r * (-1 / ↑x.R + r * 0))) - v1 (der x.Z) r - (0 + r * (v1 x.β r * v1 x.X r * v1 x.X r)) - (↑x.R + r * (-1 + r * 0)) * v1 x.q r * v1 x.q r ≤ (1 - ↑x.U * r) * v1 x.β r + r - r ^ 2 / ↑x.R - v1 (der x.Z) r - r * v1 x.β r * v1 x.X r ^ 2 -/ linear_combination v1 x.q r ^ 2 * h.2)⟩
theorem final {b : ℝ} (b0 : 0 < b) (h : ka * x.R ^ 2 / 12 < x.c * b * (4 / 3 * 3.14159265358) / 3.337 ^ 3) : ¬ Claim b :=
  upper _ (scr o) (mod_cast o.U4) (dual o) (h.trans (by have := (dual o).c0; gcongr; /-> this : 0 < ↑x.c  ⊢ 3.14159265358 < π -/ linarith [pi_gt_d20]))
end Dat
end Poly

def cp (a b : ℕ) (l : P1) : P1 := mkRat (Int.ofNat a) b :: l
def cn (a b : ℕ) (l : P1) : P1 := mkRat (Int.negOfNat a) b :: l
noncomputable def part0 (l : P1) : P1 :=
    cp (nat_lit 0) (nat_lit 1) <|
    cp (nat_lit 0) (nat_lit 1) <|
    cp (nat_lit 207247697640) (nat_lit 285311670611) <|
    cn (nat_lit 2590912758778) (nat_lit 3138428376721) <|
    cp (nat_lit 5607464013430) (nat_lit 3138428376721) <|
    cn (nat_lit 6308987632218) (nat_lit 3138428376721) <|
    cp (nat_lit 3721507820985) (nat_lit 3138428376721) <|
    cn (nat_lit 110153888450) (nat_lit 285311670611) <|
    cp (nat_lit 196438752183) (nat_lit 3138428376721) <|
    cn (nat_lit 8930577196) (nat_lit 3138428376721) <|
    cn (nat_lit 721636768) (nat_lit 3138428376721) <| l
noncomputable def part1 (l : P1) : P1 :=
    cn (nat_lit 207247697640) (nat_lit 285311670611) <|
    cp (nat_lit 2590912758778) (nat_lit 3138428376721) <|
    cn (nat_lit 448005009468) (nat_lit 285311670611) <|
    cp (nat_lit 3516415746784) (nat_lit 3138428376721) <|
    cn (nat_lit 143334930010) (nat_lit 3138428376721) <|
    cn (nat_lit 118575891518) (nat_lit 285311670611) <|
    cp (nat_lit 808074849898) (nat_lit 3138428376721) <|
    cn (nat_lit 199319609437) (nat_lit 3138428376721) <|
    cp (nat_lit 17863197292) (nat_lit 3138428376721) <| l
noncomputable def part2 (l : P1) : P1 :=
    cn (nat_lit 679408909282) (nat_lit 3138428376721) <|
    cp (nat_lit 2792571885434) (nat_lit 3138428376721) <|
    cn (nat_lit 3712250032039) (nat_lit 3138428376721) <|
    cp (nat_lit 2775759834105) (nat_lit 3138428376721) <|
    cn (nat_lit 1159338037278) (nat_lit 3138428376721) <|
    cp (nat_lit 244918150657) (nat_lit 3138428376721) <|
    cn (nat_lit 1816610490) (nat_lit 285311670611) <| l
noncomputable def part3 (l : P1) : P1 :=
    cp (nat_lit 134077141064) (nat_lit 3138428376721) <|
    cn (nat_lit 259732254457) (nat_lit 3138428376721) <|
    cp (nat_lit 154824435197) (nat_lit 3138428376721) <|
    cn (nat_lit 36667964024) (nat_lit 3138428376721) <|
    cp (nat_lit 258286806) (nat_lit 285311670611) <| l
noncomputable def part4 (l : P1) : P1 :=
    cp (nat_lit 132861718827753512696452315493) (nat_lit 470521725567211645964355468750) <|
    cn (nat_lit 9111592556114547453776534243) (nat_lit 1223356486474750279507324218750) <|
    cn (nat_lit 534803744) (nat_lit 129687123005) <|
    cn (nat_lit 106786712805) (nat_lit 285311670611) <|
    cp (nat_lit 3919909867546) (nat_lit 3138428376721) <|
    cn (nat_lit 87501224866651) (nat_lit 34522712143931) <|
    cp (nat_lit 632819404576988) (nat_lit 172613560719655) <|
    cn (nat_lit 51963064600562) (nat_lit 15692141883605) <|
    cp (nat_lit 3435286705180551) (nat_lit 1898749167916205) <|
    cn (nat_lit 1145257454068987) (nat_lit 1898749167916205) <|
    cp (nat_lit 2538298879441299) (nat_lit 20886240847078255) <|
    cn (nat_lit 289272743692166) (nat_lit 20886240847078255) <| l
noncomputable def part5 (l : P1) : P1 :=
    cp (nat_lit 2932798047202) (nat_lit 4177248169415651) <| l
noncomputable def part6 (l : P1) : P1 :=
    cp (nat_lit 7320495234) (nat_lit 129687123005) <|
    cn (nat_lit 10252765517) (nat_lit 1426558353055) <|
    cp (nat_lit 41147617961) (nat_lit 285311670611) <|
    cn (nat_lit 5785436564582) (nat_lit 15692141883605) <|
    cp (nat_lit 18877290418438) (nat_lit 15692141883605) <|
    cn (nat_lit 437716840443486) (nat_lit 172613560719655) <|
    cp (nat_lit 636149800019538) (nat_lit 172613560719655) <|
    cn (nat_lit 574413385175908) (nat_lit 172613560719655) <|
    cp (nat_lit 3449535008923299) (nat_lit 1898749167916205) <|
    cn (nat_lit 1147646851983949) (nat_lit 1898749167916205) <|
    cp (nat_lit 2532996901487666) (nat_lit 20886240847078255) <|
    cn (nat_lit 57347635413861) (nat_lit 4177248169415651) <| l
noncomputable def part7 (l : P1) : P1 :=
    cp (nat_lit 2881316092715) (nat_lit 4177248169415651) <| l
noncomputable def part8 (l : P1) : P1 :=
    cp (nat_lit 684659834868185461973540812303) (nat_lit 4750905907525100142456054687500) <|
    cn (nat_lit 131128862094) (nat_lit 285311670611) <|
    cp (nat_lit 58457831290152) (nat_lit 34522712143931) <|
    cn (nat_lit 1252674797916320) (nat_lit 379749833583241) <|
    cp (nat_lit 15520346516592960) (nat_lit 4177248169415651) <|
    cn (nat_lit 107749777345448616) (nat_lit 45949729863572161) <|
    cp (nat_lit 23783174100470568) (nat_lit 45949729863572161) <|
    cp (nat_lit 213040042841716896) (nat_lit 505447028499293771) <|
    cn (nat_lit 2644020313545567060) (nat_lit 5559917313492231481) <|
    cp (nat_lit 15266643944547511360) (nat_lit 61159090448414546291) <|
    cn (nat_lit 58445514618383254752) (nat_lit 672749994932560009201) <|
    cp (nat_lit 1784553972880697768568) (nat_lit 81402749386839761113321) <| l
noncomputable def part9 (l : P1) : P1 :=
    cn (nat_lit 3724313343810007179140) (nat_lit 895430243255237372246531) <|
    cp (nat_lit 5935130218923465394800) (nat_lit 9849732675807611094711841) <|
    cn (nat_lit 7247423473116619820400) (nat_lit 108347059433883722041830251) <|
    cp (nat_lit 6738440592851028153360) (nat_lit 1191817653772720942460132761) <|
    cn (nat_lit 4690161606480592188150) (nat_lit 13109994191499930367061460371) <|
    cp (nat_lit 215227636417146478500) (nat_lit 13109994191499930367061460371) <|
    cn (nat_lit 74428514863875536700) (nat_lit 144209936106499234037676064081) <|
    cp (nat_lit 15774846892659477000) (nat_lit 1586309297171491574414436704891) <|
    cn (nat_lit 1545440329934488260) (nat_lit 17449402268886407318558803753801) <| l

-- Left out here: 25 repetitive declarations (part10, part11, part12, …, part34).
noncomputable def dat : Dat where
  a := 13/5
  La := 38635062/19487171
  C := 2603438/1771561
  η := 1/1000000000
  b := 11
  t := 6175283/19487171
  U := 6488179/1771561
  R := 25/37
  c := 636744381/2357947691
  G := [ part0 <| [],  [],  part1 <| [],  [],  part2 <| [],  [],  part3 <| []]
  p :=  part4 <| part5 <| []
  m :=  part6 <| part7 <| []
  Y :=  part8 <| part9 <| []
  h :=  part10 <| []
  u :=  part11 <| part12 <| []
  w :=  part13 <| []
  β :=  part14 <| part15 <| part16 <| part17 <| part18 <| part19 <| part20 <| part21 <| part22 <| part23 <| part24 <| part25 <| part26 <| part27 <| []
  X :=  part28 <| []
  q :=  part29 <| part30 <| part31 <| part32 <| part33 <| part34 <| []
set_option Elab.async false
lemma ok_a1 : 1 ≤ dat.a := by decide +kernel
lemma ok_La0 : 0 < dat.La := by decide +kernel
lemma ok_η0 : 0 < dat.η := by decide +kernel
lemma ok_g0 : ∀ c ∈ hor dat.G [0, 1], c = 0 := by decide +kernel
lemma ok_sd : ∀ c ∈ der dat.S -. 2 •. Dat.ip 2 dat.G (dat.G.map der), c = 0 := by decide +kernel
lemma ok_sb : ck dat.a ([1] -. dat.S) := by decide +kernel
lemma ok_p0 : hor dat.p dat.a = 0 := by decide +kernel
lemma ok_p1 : hor (mo 2 dat.p) dat.a = 1 := by decide +kernel
lemma ok_K0 : ck dat.a dat.K := by decide +kernel
lemma ok_K1 : ck (1 / 2) (dat.K -. [0, 1]) := by decide +kernel
lemma ok_m0 : ck dat.a dat.m := by decide +kernel
lemma ok_k1 : ck2 dat.a [0, 1] ([dat.M] -. [dat.K] *. lf dat.S) := by decide +kernel
lemma ok_k2 : ck2 dat.a [0, 1] (lf dat.M -. [dat.S] *. lf dat.K +. kp [0, 1] (dat.G *. dat.G)) := by decide +kernel
lemma ok_A0 : hor dat.A dat.a ≤ 0 := by decide +kernel
lemma ok_A1 : ck dat.a ((0 :: (dat.La •. (dat.p +. dat.m) -. dat.A -. (1 / 2) •. Dat.ip 2 (dat.G.map der) (dat.G.map der))) -. dat.S *. dat.K) := by decide +kernel
lemma ok_pp : ck dat.a dat.p := by decide +kernel
lemma ok_ab : dat.a ≤ dat.b := by decide +kernel
lemma ok_ne : hor (mo 2 dat.m) dat.a = hor (mo 2 dat.Y) dat.b := by decide +kernel
lemma ok_f1 : ck dat.a dat.F := by decide +kernel
lemma ok_f2 : ck dat.a ((0 :: dat.La •. dat.Y) -. dat.F) := by decide +kernel
lemma ok_f3 : ck dat.a ((0 :: dat.h) +. [-1, dat.t] +. dat.K +. dat.F) := by decide +kernel
lemma ok_f4 : ck (dat.b - dat.a) (hor (lf (kp dat.b dat.Y)) [dat.a, 1]) := by decide +kernel
lemma ok_f5 : ck (dat.b - dat.a) (hor (lf ((0 :: dat.La •. dat.Y) -. kp dat.b dat.Y)) [dat.a, 1]) := by decide +kernel
lemma ok_f6 : ck (dat.b - dat.a) (hor (lf ([-1, dat.t] +. kp dat.b dat.Y)) [dat.a, 1]) := by decide +kernel
lemma ok_f7 : 1 ≤ dat.t * dat.b := by decide +kernel
lemma ok_u0 : ck dat.a dat.u := by decide +kernel
lemma ok_w0 : ck dat.a dat.w := by decide +kernel
lemma ok_yo : ck2 dat.a [dat.a] ([dat.u] +. lf dat.w -. [dat.p] *. lf dat.h) := by decide +kernel
lemma ok_hU : dat.t + hor (mo 2 dat.u) dat.a + hor (mo 2 dat.w) dat.a + 2 * dat.C + 33817481 / 300000000 * hor (mo 4 dat.p) dat.a ≤ dat.U := by decide +kernel
lemma ok_U4 : dat.U ≤ 4 := by decide +kernel
lemma ok_R0 : 0 < dat.R := by decide +kernel
lemma ok_c0 : 0 < dat.c := by decide +kernel
lemma ok_b0 : ck dat.R dat.β := by decide +kernel
lemma ok_bR : hor dat.β dat.R = 0 := by decide +kernel
lemma ok_zR : hor dat.Z dat.R = 0 := by decide +kernel
lemma ok_c1 : dat.c < 3 / 2 * hor dat.β 0 := by decide +kernel
lemma ok_du : ck dat.R ([1, -dat.U] *. dat.β +. [0, 1, -1 / dat.R] -. der dat.Z -. (0 :: dat.β *. dat.X *. dat.X) -. [dat.R, -1] *. dat.q *. dat.q) := by decide +kernel
lemma ok : dat.OK := ⟨ok_a1, ok_La0, ok_η0, ok_g0, ok_sd, ok_sb, ok_p0, ok_p1, ok_K0, ok_K1, ok_m0, ok_k1, ok_k2, ok_A0, ok_A1, ok_pp, ok_ab, ok_ne, ok_f1, ok_f2, ok_f3, ok_f4, ok_f5, ok_f6, ok_f7, ok_u0, ok_w0, ok_yo, ok_hU, ok_U4, ok_R0, ok_c0, ok_b0, ok_bR, ok_zR, ok_c1, ok_du⟩
theorem upper_bound : ¬ Claim 0.4226547 := Dat.final ok (by norm_num) (by
  --> ⊢ ka * ↑dat.R ^ 2 / 12 < ↑dat.c * 0.4226547 * (4 / 3 * 3.14159265358) / 3.337 ^ 3
  rw [show dat.R = 25/37 from rfl, show dat.c = 636744381/2357947691 from rfl]; /-> ⊢ ka * ↑(25 / 37) ^ 2 / 12 < ↑(636744381 / 2357947691) * 0.4226547 * (4 / 3 * 3.14159265358) / 3.337 ^ 3 -/ norm_num [ka])
end J

theorem main : Facts → Claim (0) ∧ ¬Claim (0.4226547) :=
  fun _ => ⟨J.lower, J.upper_bound⟩
```
